# The jellium model of sodium: a lower bound proved in Lean

## Problem

I want rigorous lower and upper bounds on the ground-state energy of the jellium model of sodium metal, in hartree per electron. There is one electron for each cube of side 6.448 bohr, so the Wigner–Seitz radius is 4 bohr. The electrons are nonrelativistic, have spin 1/2 and repel as 1/r, and a rigid, uniform positive background makes the system neutral. The energy includes the background's own. The n³ electrons move in all of space, and the background fills n × n × n cells, in the limit of large n.

## Result

The exact value is at least -0.099794.

## The claim in Lean 4

```lean
import Mathlib

open MeasureTheory

abbrev Space := EuclideanSpace ℝ (Fin 3)

/-- `ψ` is a normalised state of `N` electrons, of which the first `up` have spin up. -/
def IsState (N up : ℕ) (ψ : (Fin N → Space) → ℝ) : Prop :=
  ContDiff ℝ (⊤ : ℕ∞) ψ ∧ HasCompactSupport ψ ∧
    (∀ i j : Fin N, i ≠ j → (i.val < up ↔ j.val < up) → ∀ x, ψ (x ∘ Equiv.swap i j) = -ψ x) ∧
    ∫ x, ψ x ^ 2 = 1

noncomputable def kinetic {N : ℕ} (ψ : (Fin N → Space) → ℝ) : ℝ :=
  1 / 2 * ∫ x, ∑ i, ∑ k, fderiv ℝ ψ x (Pi.single i (EuclideanSpace.single k 1)) ^ 2

/-- The mean energy of `ψ`, if particles at `x` have the potential energy `V x`. -/
noncomputable def energy {N : ℕ} (V ψ : (Fin N → Space) → ℝ) : ℝ :=
  kinetic ψ + ∫ x, V x * ψ x ^ 2

/-- The edges of a cell, which has one electron and a unit of uniform positive charge. -/
noncomputable def edge : Fin 3 → Space :=
  ![!₂[6.448, 0, 0], !₂[0, 6.448, 0], !₂[0, 0, 6.448]]

/-- The electric potential at `r` of the positive charge in `n` cells along each edge. -/
noncomputable def background (n : ℕ) (r : Space) : ℝ :=
  ∫ t in Set.Icc (0 : Fin 3 → ℝ) (fun _ => n), 1 / ‖r - ∑ k, t k • edge k‖

/-- The Coulomb energy of electrons at `x` and of that positive charge. -/
noncomputable def coulomb {N : ℕ} (n : ℕ) (x : Fin N → Space) : ℝ :=
  (∑ i, ∑ j ∈ Finset.Iio i, 1 / ‖x i - x j‖) - (∑ i, background n (x i)) +
    (∫ t in Set.Icc (0 : Fin 3 → ℝ) (fun _ => n), background n (∑ k, t k • edge k)) / 2

/-- At every large enough size, every state's energy per electron is at least `bound`. -/
def Claim (bound : ℝ) : Prop :=
  ∀ᶠ n : ℕ in Filter.atTop, ∀ ψ, IsState (n ^ 3) (n ^ 3 / 2) ψ →
    n ^ 3 * bound ≤ energy (coulomb n) ψ
```

## Numerical facts

These assertions were checked in ball arithmetic. The proof assumes them, as the proposition `Facts` about exact real numbers, with their definitions in the namespace `Numerics`. A body of `...` stands for an array in the certificate.

```python
bits = 128

# ---------- Jellium/System.py
# The system, and the bounds on its energy per electron. Units are bohr and hartree.
cell_volume = 268.086587392
spin_fraction = 0.5
lower_bound = -0.099794


# ---------- Jellium/Lower/DressedPauli/Check.py
# The lower bound from the dressed Pauli principle. We multiply out the squares, which gives a constant, a one-body
# operator, a pair potential and some assisted hopping. The operator must lie below the kinetic energy, and the
# potential below the repulsion, while the hopping costs its squared norm. This follows Mixture.lean and
# Certificate.lean.

# The squares contain five functions f, each a sum of Gaussians exp(-a x^2 - b y^2 - c (x - y)^2). T, D and B belong to
# a dressed orbital, and Z and W to a pair square. The rank is the number of squares s.
lo_T = 0
lo_Z = 1
lo_D = 2
lo_B = 3
lo_W = 4
def lo_rank() -> Nat: ...
def lo_size(f: Nat) -> Nat: ...
def lo_a(f: Nat, i: Nat) -> Real: ...
def lo_b(f: Nat, i: Nat) -> Real: ...
def lo_c(f: Nat, i: Nat) -> Real: ...
def lo_coeff(f: Nat, s: Nat, i: Nat) -> Real: ...
# The chemical potential, and the Gaussian delta exp(-eta x^2) whose square pays for the hopping.
def lo_mu() -> Real: ...
def lo_delta() -> Real: ...
def lo_eta() -> Real: ...
# The repulsion is an integral of Gaussians exp(-t^2 x^2), which we cut into bands of t at these nodes.
def lo_bands() -> Nat: ...
def lo_node(j: Nat) -> Real: ...

def lo_det(a: Real, b: Real, c: Real) -> Real:
    return a * (b + c) + b * c

assert 0 < cell_volume and 0 < lo_delta() and 0 < lo_node(0)
assert all(lo_node(j) <= lo_node(j + 1) for j in range(lo_bands() + 1))
# T and Z decay in both points, and the other functions depend on one point only.
assert all(0 < lo_a(f, i) + lo_c(f, i) and 0 < lo_det(lo_a(f, i), lo_b(f, i), lo_c(f, i))
           for f in range(2) for i in range(lo_size(f)))
assert all(0 < lo_a(2 + f, i) and lo_b(2 + f, i) == 0 and lo_c(2 + f, i) == 0
           for f in range(3) for i in range(lo_size(2 + f)))

# A weighted Gaussian is returned one part p at a time: its three exponents, and then its weight.
def lo_part(a: Real, b: Real, c: Real, weight: Real, p: Nat) -> Real:
    return a if p == 0 else b if p == 1 else c if p == 2 else weight

# The integral of exp(-s x^2) over space.
def lo_mass(s: Real) -> Real:
    return pi / s * sqrt(pi / s)

# The triangle a, b, c, times the integral over the centre of a star whose arms u, v, w reach x, y, 0.
def lo_star(u: Real, v: Real, w: Real, a: Real, b: Real, c: Real, p: Nat) -> Real:
    s = u + v + w
    return lo_part(a + u * w / s, b + v * w / s, c + u * v / s, lo_mass(s), p)

# The four bilinear operations, on Gaussian i of function f and Gaussian j of function g.
lo_PRODUCT = 0
lo_CHAIN = 1
lo_COMPOSE = 2
lo_AVERAGE = 3
def lo_operation(op: Nat, f: Nat, i: Nat, g: Nat, j: Nat, p: Nat) -> Real:
    def product(q: Nat) -> Real:
        return lo_part(lo_a(f, i) + lo_a(g, j), lo_b(f, i) + lo_b(g, j), lo_c(f, i) + lo_c(g, j), 1, q)
    def chain(q: Nat) -> Real:
        return lo_star(lo_a(f, i) + lo_b(g, j), lo_a(g, j), lo_b(f, i), lo_c(f, i), 0, lo_c(g, j), q)
    def compose(q: Nat) -> Real:
        return lo_star(lo_c(f, i), lo_c(g, j), lo_a(f, i) + lo_a(g, j), lo_b(f, i), lo_b(g, j), 0, q)
    def average(q: Nat) -> Real:
        x = lo_star(compose(0), 0, compose(1), compose(2), 0, 0, q)
        return compose(3) * x if q == 3 else x
    return product(p) if op == 0 else chain(p) if op == 1 else compose(p) if op == 2 else average(p)

def lo_count(f: Nat, g: Nat) -> Nat:
    return lo_size(f) * lo_size(g)

# Term m of k times an operation on the functions f and g, summed over the squares.
def lo_expand(f: Nat, g: Nat, op: Nat, k: Real, m: Nat, p: Nat) -> Real:
    i = m // lo_size(g)
    j = m % lo_size(g)
    x = lo_operation(op, f, i, g, j, p)
    return k * sum(lo_coeff(f, s, i) * lo_coeff(g, s, j) for s in range(lo_rank())) * x if p == 3 else x

def lo_total(f: Nat, g: Nat, op: Nat, k: Real) -> Real:
    return sum(lo_expand(f, g, op, k, m, 3) for m in range(lo_count(f, g)))

# The constant term of the squares.
lo_cost = (lo_total(lo_B, lo_B, lo_COMPOSE, 2 * cell_volume) + lo_total(lo_B, lo_T, lo_AVERAGE, 4)
           + lo_total(lo_T, lo_T, lo_AVERAGE, 2))

# The one-body kernel.
lo_one_body_size = lo_count(lo_B, lo_D) + lo_count(lo_B, lo_T) + lo_count(lo_D, lo_D) + lo_count(lo_T, lo_T)
def lo_one_body(m: Nat, p: Nat) -> Real:
    n1 = lo_count(lo_B, lo_D)
    n2 = n1 + lo_count(lo_B, lo_T)
    n3 = n2 + lo_count(lo_D, lo_D)
    return (((lo_expand(lo_B, lo_D, lo_CHAIN, 2, m, p)
              if m < n1 else lo_expand(lo_B, lo_T, lo_CHAIN, -2, m - n1, p))
             if m < n2 else lo_expand(lo_D, lo_D, lo_CHAIN, 1, m - n2, p))
            if m < n3 else lo_expand(lo_T, lo_T, lo_CHAIN, -1, m - n3, p))

# The pair potential of the squares, minus all but the first band of the repulsion.
def lo_band(j: Nat, p: Nat) -> Real:
    s = lo_node(j)
    t = lo_node(j + 1)
    return lo_part((s**2 + s * t + t**2) / 3, 0, 0, -((t - s) / sqrt(pi)), p)

lo_excess_size = lo_count(lo_T, lo_T) + lo_count(lo_W, lo_W) + 1 + lo_bands()
def lo_excess(m: Nat, p: Nat) -> Real:
    n1 = lo_count(lo_T, lo_T)
    n2 = n1 + lo_count(lo_W, lo_W)
    n3 = n2 + 1
    return (((lo_expand(lo_T, lo_T, lo_AVERAGE, 2, m, p)
              if m < n1 else lo_expand(lo_W, lo_W, lo_PRODUCT, 1, m - n1, p))
             if m < n2 else lo_part(2 * lo_eta(), 0, 0, lo_delta()**2, p))
            if m < n3 else lo_band(m - n3 + 1, p))

# Two inequalities 0 <= offset + slope x + sum(weight exp(-rate x)), for all x >= 0.
# In test 0, x is the squared momentum, and in test 1 the squared distance.
def lo_order() -> Nat: ...
def lo_steps(test: Nat) -> Nat: ...
def lo_grid(test: Nat, j: Nat) -> Real: ...

# The weights (p = 0) and the rates of the two tests.
@table(lo_one_body_size, 2)
def lo_momentum(m: Nat, p: Nat) -> Real:
    e = lo_one_body(m, 0) + lo_one_body(m, 2)
    return -lo_one_body(m, 3) * lo_mass(e) if p == 0 else 1 / (4 * e)

@table(lo_excess_size, 2)
def lo_distance(m: Nat, p: Nat) -> Real:
    return -lo_excess(m, 3) if p == 0 else lo_excess(m, 0) + lo_excess(m, 2) - lo_band(0, 0)

def lo_terms(test: Nat) -> Nat:
    return lo_one_body_size if test == 0 else lo_excess_size
def lo_weight(test: Nat, m: Nat) -> Real:
    return lo_momentum(m, 0) if test == 0 else lo_distance(m, 0)
def lo_rate(test: Nat, m: Nat) -> Real:
    return lo_momentum(m, 1) if test == 0 else lo_distance(m, 1)
def lo_offset(test: Nat) -> Real:
    return -lo_mu() if test == 0 else -lo_band(0, 3)
def lo_slope(test: Nat) -> Real:
    return 1 / 2 if test == 0 else 0

# A lower bound for x from s to s + h, by Taylor's theorem.
def lo_taylor_bound(test: Nat, s: Real, h: Real) -> Real:
    n = lo_terms(test)
    @table(n)
    def value(m: Nat) -> Real:
        return lo_weight(test, m) * exp(-lo_rate(test, m) * s)
    @table(n)
    def step(m: Nat) -> Real:
        return -lo_rate(test, m) * h
    def coeff(k: Nat) -> Real:
        return sum(value(m) * step(m)**k for m in range(n)) / factorial(k)
    return (lo_offset(test) + lo_slope(test) * s + coeff(0) + min(0, lo_slope(test) * h + coeff(1))
            + sum(min(0, coeff(k + 2)) for k in range(lo_order()))
            - sum(abs(value(m) * step(m)**(lo_order() + 2)) for m in range(n)) / factorial(lo_order() + 2))

# A lower bound for all x >= s.
def lo_tail_bound(test: Nat, s: Real) -> Real:
    return (lo_offset(test) + lo_slope(test) * s
            + sum(min(0, lo_weight(test, m)) * exp(-lo_rate(test, m) * s) for m in range(lo_terms(test))))

assert all(all(0 < lo_rate(test, m) for m in range(lo_terms(test)))
           and lo_grid(test, 0) == 0
           and all(0 <= lo_taylor_bound(test, lo_grid(test, j), lo_grid(test, j + 1) - lo_grid(test, j))
                   for j in range(lo_steps(test)))
           and 0 <= lo_tail_bound(test, lo_grid(test, lo_steps(test)))
           for test in range(2))

# The assisted hopping that fails to cancel, and its Hilbert-Schmidt norm.
lo_cross_size = lo_count(lo_T, lo_D) + lo_count(lo_T, lo_T) + lo_count(lo_W, lo_Z)
def lo_cross(m: Nat, p: Nat) -> Real:
    n1 = lo_count(lo_T, lo_D)
    n2 = n1 + lo_count(lo_T, lo_T)
    return ((lo_expand(lo_T, lo_D, lo_CHAIN, 1, m, p)
             if m < n1 else lo_expand(lo_T, lo_T, lo_CHAIN, -1, m - n1, p))
            if m < n2 else lo_expand(lo_W, lo_Z, lo_PRODUCT, 1, m - n2, p))

lo_hopping_size = lo_cross_size + lo_cross_size + lo_count(lo_Z, lo_Z)
def lo_hopping(m: Nat, p: Nat) -> Real:
    n1 = lo_cross_size
    n2 = n1 + lo_cross_size
    return ((lo_cross(m, p) if m < n1 else lo_cross(m - n1, 1 if p == 0 else 0 if p == 1 else p))
            if m < n2 else lo_expand(lo_Z, lo_Z, lo_COMPOSE, 1, m - n2, p))

# Minus the hopping, divided by 2 delta exp(-eta x^2).
@table(lo_hopping_size, 4)
def lo_remainder(m: Nat, p: Nat) -> Real:
    x = lo_hopping(m, p)
    return lo_part(x - lo_eta(), x, x, -x / (2 * lo_delta()), p)

assert all(0 < lo_remainder(m, 0) + lo_remainder(m, 2)
           and 0 < lo_det(lo_remainder(m, 0), lo_remainder(m, 1), lo_remainder(m, 2))
           for m in range(lo_hopping_size))

def lo_inner(m: Nat, n: Nat) -> Real:
    d = lo_det(lo_remainder(m, 0) + lo_remainder(n, 0), lo_remainder(m, 1) + lo_remainder(n, 1),
               lo_remainder(m, 2) + lo_remainder(n, 2))
    return lo_remainder(n, 3) / (d * sqrt(d))

lo_norm_sq = pi**3 * sum(lo_remainder(m, 3) * (lo_inner(m, m) + 2 * sum(lo_inner(m, n) for n in range(m)))
                         for m in range(lo_hopping_size))

# The last two terms are the cost of screening the Coulomb potential.
lo_energy = (lo_mu() - (lo_cost + show(2 * lo_norm_sq))
             - lo_node(0) / sqrt(pi) - pi * (1 / cell_volume) / (2 * lo_node(0)**2))
assert lower_bound < show(lo_energy)
```

The certificate's arrays, by value or by size: lo_rank = 110; lo_size = [100, 100, 9, 110, 7]; lo_a: 5 × 110; lo_b: 5 × 110; lo_c: 5 × 110; lo_coeff: 5 × 110 × 110; lo_mu = 0.18715599963809418; lo_delta = 0.0019999950086888522; lo_eta = 0.0031910679267834257; lo_bands = 1498; lo_node: 1500; lo_order = 10; lo_steps = [54, 110]; lo_grid: 2 × 111.

The calls to `show` printed:

```text
[0.0002125161372948513493224915 +/- 6.19e-22]
[-0.09978637841752075215666383 +/- 6.19e-22]
```

## Proof

Comments that start with `-->` or `/->` are Lean's own output: what is new in the first goal and its hypotheses before the next tactic, apart from very long entries. In them, … is a subterm that hasn't changed since that goal or hypothesis was last shown.

```lean
-- Left out here: 245 repetitive declarations (volume_real_ball_space, integral_comp_norm_space, integral_ball_comp_norm, …, exists_bulk_hasSpinFraction).
section Jellium.Lower.DressedPauli.Integral
open MeasureTheory Function
namespace Jellium.DressedPauli
section Dominated
variable {α β ι : Type*} [TopologicalSpace α] [TopologicalSpace β] {m n f g : α → ℝ}

/-- `f` is continuous, and at most a constant times `m` in size. -/
structure Dominated (m f : α → ℝ) : Prop where
  continuous : Continuous f
  bound : ∃ C, 0 ≤ C ∧ ∀ a, |f a| ≤ C * m a

namespace Dominated

theorem add : Dominated m f → Dominated m g → Dominated m fun a => f a + g a
  | ⟨hf, C, hC, hfC⟩, ⟨hg, D, hD, hgD⟩ =>
    ⟨hf.add hg, C + D, add_nonneg hC hD, fun a => by grw [abs_add_le, hfC, hgD, add_mul]⟩

theorem const_mul : Dominated m f → ∀ c, Dominated m fun a => c * f a
  | ⟨hf, C, hC, hfC⟩, c =>
    ⟨by fun_prop, |c| * C, by positivity, fun a => by grw [abs_mul, hfC, mul_assoc]⟩

theorem sub (hf : Dominated m f) (hg : Dominated m g) : Dominated m fun a => f a - g a := by
  simpa [sub_eq_add_neg] using hf.add (hg.const_mul (-1))

theorem sum {s : Finset ι} {f : ι → α → ℝ} (h : ∀ i ∈ s, Dominated m (f i)) :
    Dominated m fun a => ∑ i ∈ s, f i a := by
  rw [← Finset.sum_fn]
  --> ⊢ Dominated m (∑ c ∈ s, f c)
  exact s.sum_induction _ _ (fun _ _ => add) ⟨continuous_const, 0, by simp⟩ h

theorem mul : Dominated m f → Dominated n g → Dominated (fun a => m a * n a) fun a => f a * g a
  | ⟨hf, C, hC, hfC⟩, ⟨hg, D, hD, hgD⟩ => ⟨hf.mul hg, C * D, mul_nonneg hC hD, fun a =>
    mul_mul_mul_comm C (m a) D (n a) ▸ norm_mul_le_of_le (α := ℝ) (hfC a) (hgD a)⟩

theorem mono : Dominated m f → (∀ a, m a ≤ n a) → Dominated n f
  | ⟨hf, C, hC, hfC⟩, h => ⟨hf, C, hC, fun a => by grw [hfC, h]⟩

theorem comp (h : Dominated m f) (φ : β → α) (hφ : Continuous φ := by fun_prop) :
    Dominated (fun b => m (φ b)) fun b => f (φ b) :=
  ⟨h.1.comp hφ, h.2.imp fun _ hC => ⟨hC.1, fun b => hC.2 (φ b)⟩⟩

theorem integrable [MeasureSpace α] [OpensMeasurableSpace α] :
    Dominated m f → Integrable m → Integrable f
  | ⟨hf, C, _, hfC⟩, hm => (hm.const_mul C).mono' hf.aestronglyMeasurable (.of_forall hfC)

end Dominated

/-- The rate at which our orbitals must decay. -/
noncomputable def decay (x : Space) : ℝ := ((1 + ‖x‖ ^ 2) ^ 2)⁻¹

theorem decay_nonneg (x : Space) : 0 ≤ decay x := by
  unfold decay
  --> ⊢ 0 ≤ ((1 + ‖x‖ ^ 2) ^ 2)⁻¹
  positivity

theorem decay_le_one (x : Space) : decay x ≤ 1 := inv_le_one_of_one_le₀ (one_le_pow₀ (by simp))

@[simp] theorem decay_neg (x : Space) : decay (-x) = decay x := by simp [decay]

@[fun_prop] theorem continuous_decay : Continuous decay :=
  .inv₀ (by fun_prop) fun _ => by positivity

theorem integrable_decay : Integrable decay := by
  convert integrable_rpow_neg_one_add_norm_sq (E := Space) (μ := volume) (r := 4) (by norm_num)
  --> x✝ : Space  ⊢ decay x✝ = (1 + ‖x✝‖ ^ 2) ^ (-4 / 2)
  norm_num [decay, zpow_ofNat]

theorem dominated_decay : Dominated decay decay :=
  ⟨continuous_decay, 1, by simp [abs_of_nonneg, decay_nonneg]⟩

/-- A continuous function of two points that decays in each. -/
abbrev Decays₂ (t : Space → Space → ℝ) : Prop :=
  Dominated (fun p : Space × Space => decay p.1 * decay p.2) fun p => t p.1 p.2

namespace Dominated

variable {c d : α → Space}

theorem left (h : Dominated (fun a => decay (c a) * decay (d a)) f) :
    Dominated (fun a => decay (c a)) f :=
  h.mono fun _ => mul_le_of_le_one_right (decay_nonneg _) (decay_le_one _)

theorem right (h : Dominated (fun a => decay (c a) * decay (d a)) f) :
    Dominated (fun a => decay (d a)) f :=
  h.mono fun _ => mul_le_of_le_one_left (decay_nonneg _) (decay_le_one _)

theorem continuous_integral [FirstCountableTopology α] {F : α × Space → ℝ} :
    Dominated (fun p => decay p.2) F → Continuous fun a => ∫ x, F (a, x)
  | ⟨hF, C, _, hC⟩ =>
    continuous_of_dominated (fun a => Continuous.aestronglyMeasurable (by fun_prop))
      (fun a => .of_forall fun x => hC (a, x)) (integrable_decay.const_mul C)
      (.of_forall (by fun_prop))

/-- Integrating over one point preserves the decay in the other. -/
theorem integral [FirstCountableTopology α] {F : α × Space → ℝ}
    (h : Dominated (fun p => decay (c p.1) * decay p.2) F) :
    Dominated (fun a => decay (c a)) fun a => ∫ x, F (a, x) := by
  obtain ⟨C, hC, hF⟩ := h.bound
  --> C : ℝ;  hC : 0 ≤ C;  hF : ∀ (a : α × Space), |F a| ≤ C * (decay (c a.1) * decay a.2)
  refine ⟨h.right.continuous_integral, C * ∫ x, decay x,
    mul_nonneg hC (integral_nonneg decay_nonneg), fun a => ?_⟩
  --> a : α  ⊢ |∫ (x : Space), F (a, x)| ≤ (C * ∫ (x : Space), decay x) * decay (c a)
  rw [mul_right_comm, ← integral_const_mul]
  --> ⊢ |∫ (x : Space), F (a, x)| ≤ ∫ (a_1 : Space), C * decay (c a) * decay a_1
  exact norm_integral_le_of_norm_le (G := ℝ) (integrable_decay.const_mul _)
    (.of_forall fun x => (hF (a, x)).trans_eq (mul_assoc ..).symm)

end Dominated

/-- `F (a, R)` is continuous, and decays as `R` moves away from `c a`. -/
abbrev Localised (c : α → Space) (F : α × Space → ℝ) : Prop :=
  Dominated (fun p => decay (c p.1 - p.2)) F

namespace Localised

variable {F : α × Space → ℝ}

theorem continuous_integral [FirstCountableTopology α] (c : α → Space) (h : Localised c F)
    (hc : Continuous c := by fun_prop) : Continuous fun a => ∫ R, F (a, R) :=
  ((h.comp fun p : α × Space => (p.1, c p.1 - p.2)).mono (by simp)).continuous_integral.congr
    fun a => integral_sub_left_eq_self (fun R => F (a, R)) volume (c a)

variable [MeasureSpace α] [OpensMeasurableSpace α] {w : α → ℝ}

/-- Localisation makes the integral over the centre converge. -/
theorem integrable_mul (c : α → Space) (h : Localised c F) (hw : Integrable w) :
    Integrable (fun p => F p * w p.1) (volume.prod volume) := by
  obtain ⟨C, -, hF⟩ := h.bound
  --> C : ℝ;  hF : ∀ (a : α × Space), |F a| ≤ C * decay (c a.1 - a.2)
  have hm (a) := integrable_decay.comp_sub_left (c a)
  --> hm : ∀ (a : α), Integrable (fun t => decay (c a - t)) volume
  have hmeas := h.continuous.aestronglyMeasurable.mul (hw.1.comp_fst (ν := volume))
  --> hmeas : AEStronglyMeasurable (F * fun z => w z.1) (volume.prod volume)
  refine (integrable_prod_iff hmeas).2
    ⟨.of_forall fun a => ((h.comp (a, ·)).integrable (hm a)).mul_const (w a),
      (hw.norm.const_mul (C * ∫ R, decay R)).mono' hmeas.norm.integral_prod_right'
        (.of_forall fun a => ?_)⟩
  --> a : α  ⊢ ‖∫ (y : Space), ‖(F * fun z => w z.1) (a, y)‖‖ ≤ (C * ∫ (R : Space), decay R) * ‖w a‖
  rw [← integral_sub_left_eq_self decay volume (c a), ← integral_const_mul, ← integral_mul_const]
  --> ⊢ ‖∫ (y : Space), ‖(F * fun z => w z.1) (a, y)‖‖ ≤ ∫ (a_1 : Space), C * decay (c a - a_1) * ‖w a‖
  refine norm_integral_le_of_norm_le (((hm a).const_mul _).mul_const _) (.of_forall fun R => ?_)
  --> R : Space  ⊢ ‖‖(F * fun z => w z.1) (a, R)‖‖ ≤ C * decay (c a - R) * ‖w a‖
  simpa using mul_le_mul_of_nonneg_right (hF (a, R)) (abs_nonneg (w a))

/-- The integral over the centre commutes with any weighted mean. -/
theorem hasIntegral [SFinite (volume : Measure α)] (c : α → Space) (h : Localised c F)
    (hw : Integrable w) : HasIntegral (fun R => ∫ a, F (a, R) * w a) (∫ a, (∫ R, F (a, R)) * w a) :=
  ⟨(h.integrable_mul c hw).integral_prod_right, by
    --> ⊢ ∫ (x : Space) (a : α), F (a, x) * w a = ∫ (a : α), (∫ (R : Space), F (a, R)) * w a
    simp only [← integral_mul_const]
    --> ⊢ ∫ (x : Space) (a : α), F (a, x) * w a = ∫ (a : α) (a_1 : Space), F (a, a_1) * w a
    exact (integral_integral_swap (h.integrable_mul c hw)).symm⟩

end Localised

end Dominated

end Jellium.DressedPauli

end Jellium.Lower.DressedPauli.Integral

section Jellium.Lower.DressedPauli.Hopping

/-!
# The Pauli principle for an orbital that depends on the other electrons

Every observable that we need either multiplies by a function of the positions (`mean`), or moves
one electron with an amplitude that depends on all the positions (`hop`). Two inequalities hold for
an orbital that depends on the positions of the electrons:

* removing an electron from it gives a vector of nonnegative norm (`hop_mul_self_nonneg`);
* so does adding an electron to it, and antisymmetrising (`sum_hop_le`).

For a fixed orbital they say that its occupation lies between 0 and 2.
-/

open MeasureTheory Function Finset

namespace Jellium.DressedPauli

open OneBody

/-- The positions of `N` electrons. -/
abbrev Config (N : ℕ) := Fin N → Space

variable {N up : ℕ} {ψ : Config N → ℝ} {i j : Fin N}

section Exchange

/-- Exchanges electron `i` with an extra electron. -/
def exchange (i : Fin N) (p : Config N × Space) : Config N × Space := (update p.1 i p.2, p.1 i)

@[simp] theorem exchange_exchange (p : Config N × Space) : exchange i (exchange i p) = p := by
  simp [exchange]

@[fun_prop] theorem continuous_exchange : Continuous (exchange i) := by
  unfold exchange
  fun_prop

@[simp] theorem update_place (Y : Others i) (x y : Space) :
    update (place i Y x) i y = place i Y y := by
  simp [← place_restrict]

theorem measurePreserving_exchange (i : Fin N) : MeasurePreserving (exchange i) := by
  refine ⟨by fun_prop, Measure.ext_of_lintegral _ fun f hf => ?_⟩
  --> f : Config N × Space → ENNReal;  hf : Measurable f
  --> ⊢ ∫⁻ (a : Config N × Space), f a ∂Measure.map (exchange i) volume = ∫⁻ (a : Config N × Space), f a ∂volume
  have split {g : Config N × Space → ENNReal} (hg : Measurable g) :
      ∫⁻ p, g p = ∫⁻ Y, ∫⁻ x, ∫⁻ y, g (place i Y x, y) :=
    (lintegral_prod _ hg.aemeasurable).trans (lintegral_place i hg.lintegral_prod_right').symm
  rw [lintegral_map hf (by fun_prop), split (by fun_prop), split hf]
  --> ⊢ ∫⁻ (Y : Others i) (x : Space) (y : Space), f (exchange i (place i Y x, y)) = ∫⁻ (Y : Others i) (x : Space) (y : Space), f (place i Y x, y)
  simp only [exchange, update_place, place_self]
  --> ⊢ ∫⁻ (Y : Others i) (x : Space) (y : Space), f (place i Y y, x) = …
  exact lintegral_congr fun Y =>
    lintegral_lintegral_swap (hf.comp (Continuous.measurable (by fun_prop))).aemeasurable

/-- Exchanging two positions does not change an integral. -/
theorem _root_.Jellium.HasIntegral.comp_exchange {F : Config N × Space → ℝ} {a : ℝ}
    (h : HasIntegral F a) (i : Fin N) : HasIntegral (fun p => F (exchange i p)) a :=
  ⟨(measurePreserving_exchange i).integrable_comp_of_integrable h.1,
    ((measurePreserving_exchange i).integral_comp
      (MeasurableEquiv.ofInvolutive _ exchange_exchange (by fun_prop)).measurableEmbedding F).trans
      h.2⟩

/-- If `F` is antisymmetric in the electrons `s`, then `F - ∑ i ∈ s, F ∘ exchange i` is
antisymmetric in the extra electron too. This inequality says that its norm is nonnegative. -/
theorem sum_integral_mul_exchange_le {F : Config N × Space → ℝ} (hF : MemLp F 2)
    {s : Finset (Fin N)}
    (hanti : ∀ i ∈ s, ∀ j ∈ s, i ≠ j → ∀ X y, F (X ∘ Equiv.swap i j, y) = -F (X, y)) :
    ∑ i ∈ s, ∫ p, F p * F (exchange i p) ≤ ∫ p, F p ^ 2 := by
  let a (i) := ∫ p, F p * F (exchange i p)
  have h0 := HasIntegral.of_integrable hF.integrable_sq
  --> h0 : HasIntegral (fun x => F x ^ 2) (∫ (x : Config N × Space), F x ^ 2)
  have h1 (i) : HasIntegral (fun p => F p * F (exchange i p)) (a i) :=
    .of_integrable (hF.integrable_mul (hF.comp_measurePreserving (measurePreserving_exchange i)))
  -- By antisymmetry, the overlap of two different exchanges is minus that of one with `F`.
  have h2 (i) (hi : i ∈ s) (j) (hj : j ∈ s) :
      HasIntegral (fun p => F (exchange i p) * F (exchange j p))
        ((if i = j then (∫ p, F p ^ 2) + a j else 0) - a j) := by
    split_ifs with hij
    --> hij : i = j
    --> ⊢ HasIntegral (fun p => F (exchange i p) * F (exchange j p)) ((∫ (p : Config N × Space), F p ^ 2) + a j - a j)
    · simpa [hij, sq] using h0.comp_exchange j
    --> hij : ¬i = j  ⊢ HasIntegral (fun p => F (exchange i p) * F (exchange j p)) (0 - a j)
    refine (((h1 j).comp_exchange i).const_mul (-1)).congr (fun p => ?_) (by simp)
    --> p : Config N × Space
    --> ⊢ F (exchange i p) * F (exchange j p) = -1 * (F (exchange i p) * F (exchange j (exchange i p)))
    have : exchange j (exchange i p) = ((exchange j p).1 ∘ Equiv.swap i j, (exchange j p).2) := by
      simp only [exchange, Prod.mk.injEq, funext_iff, comp_apply, update_apply,
        Equiv.swap_apply_def]
      --> ⊢ (∀ (x : Fin N), (if x = j then p.1 i else if x = i then p.2 else p.1 x) = if (if x = i then j else if x = j then i else x) = j then p.2 else p.1 (if x = i then j else if x = j then i else x)) ∧ (if j = i then p.2 else p.1 j) = p.1 j
      grind
    simp [this, hanti i hi j hj hij]
  -- So the squared norm is `#s + 1` times the difference of our two sides.
  have h := ((h0.sub ((HasIntegral.sum fun i (_ : i ∈ s) => h1 i).const_mul 2)).add
    (.sum fun i hi => .sum (h2 i hi))).nonneg fun p => by
      --> p : Config N × Space
      --> ⊢ 0 ≤ F p ^ 2 - 2 * ∑ i ∈ s, F p * F (exchange i p) + ∑ i ∈ s, ∑ i_1 ∈ s, F (exchange i p) * F (exchange i_1 p)
      rw [← sum_mul_sum, ← mul_sum]
      --> ⊢ 0 ≤ F p ^ 2 - 2 * (F p * ∑ i ∈ s, F (exchange i p)) + (∑ i ∈ s, F (exchange i p)) * ∑ j ∈ s, F (exchange j p)
      linear_combination sq_nonneg (F p - ∑ i ∈ s, F (exchange i p))
  --> h : 0 ≤ (∫ (x : Config N × Space), F x ^ 2) - 2 * ∑ i ∈ s, a i + ∑ i ∈ s, ∑ i_1 ∈ s, ((if i = i_1 then (∫ (p : Config N × Space), F p ^ 2) + a i_1 else 0) - a i_1)
  simp +contextual only [sum_sub_distrib, sum_ite_eq, ite_true, sum_add_distrib, sum_const,
    nsmul_eq_mul] at h
  --> h : 0 ≤ … + ((↑(#s) * ∫ (x : Config N × Space), F x ^ 2) + ∑ i ∈ s, a i - ↑(#s) * ∑ i ∈ s, a i)
  exact le_of_mul_le_mul_left (by linear_combination h) (Nat.cast_add_one_pos (α := ℝ) #s)

end Exchange

/-- The mean of a function of the positions. -/
noncomputable def mean (ψ F : Config N → ℝ) : ℝ := ∫ X, F X * ψ X ^ 2

/-- The mean of the operator that moves electron `i` from `X i` to `y` with amplitude `K X y`. -/
noncomputable def hop (ψ : Config N → ℝ) (i : Fin N) (K : Config N → Space → ℝ) : ℝ :=
  ∫ p : Config N × Space, K p.1 p.2 * (ψ p.1 * ψ (update p.1 i p.2))

variable (hψ : IsState N up ψ)
include hψ

/-- The integral that defines `mean` converges. -/
theorem hasIntegral_mean (F : Config N → ℝ) (hF : Continuous F := by fun_prop) :
    HasIntegral (fun X => F X * ψ X ^ 2) (mean ψ F) := by
  have := hψ.1.continuous
  --> this : Continuous ψ
  exact .of_integrable (Continuous.integrable_of_hasCompactSupport (by fun_prop)
    (hψ.2.1.mono fun X hX h => by simp [h] at hX))

theorem mean_const (c : ℝ) : mean ψ (fun _ => c) = c := by
  simp [mean, integral_const_mul, hψ.2.2.2]

/-- The integral that defines `hop` converges. -/
theorem hasIntegral_hop (i : Fin N) (K : Config N → Space → ℝ)
    (hK : Continuous fun p : Config N × Space => K p.1 p.2 := by fun_prop) :
    HasIntegral (fun p : Config N × Space => K p.1 p.2 * (ψ p.1 * ψ (update p.1 i p.2)))
      (hop ψ i K) := by
  have := hψ.1.continuous
  --> this : Continuous ψ
  refine .of_integrable ((hK.mul (by fun_prop)).integrable_of_hasCompactSupport
    (.mul_left (.intro (IsCompact.prod hψ.2.1 (hψ.2.1.image (continuous_apply i))) fun p hp => ?_)))
  --> p : Config N × Space;  hp : p ∉ tsupport ψ ×ˢ ((fun p => p i) '' tsupport ψ)
  --> ⊢ ψ p.1 * ψ (update p.1 i p.2) = 0
  contrapose! hp
  --> hp : ψ p.1 * ψ (update p.1 i p.2) ≠ 0  ⊢ p ∈ tsupport ψ ×ˢ ((fun p => p i) '' tsupport ψ)
  exact ⟨subset_tsupport _ (left_ne_zero_of_mul hp), _,
    subset_tsupport _ (right_ne_zero_of_mul hp), update_self ..⟩

theorem integrable_hopWeight (i : Fin N) :
    Integrable fun p : Config N × Space => ψ p.1 * ψ (update p.1 i p.2) := by
  simpa using (hasIntegral_hop hψ i fun _ _ => 1).1

/-- The wave function is real, so an operator and its transpose have the same mean. -/
theorem hop_transpose (i : Fin N) (K : Config N → Space → ℝ)
    (hK : Continuous fun p : Config N × Space => K p.1 p.2 := by fun_prop) :
    hop ψ i (fun X y => K (update X i y) (X i)) = hop ψ i K :=
  (((hasIntegral_hop hψ i K hK).comp_exchange i).congr
    (fun p => by simp [exchange, mul_comm]) rfl).2

omit hψ in
/-- Integrating first over electron `i`. -/
theorem _root_.Jellium.HasIntegral.slices {F : Config N → ℝ} {a : ℝ} (h : HasIntegral F a)
    (i : Fin N) : HasIntegral (fun Y => ∫ x, F (place i Y x)) a :=
  have hi := (measurePreserving_place i).integrable_comp_of_integrable h.1
  ⟨hi.integral_prod_left, (integral_prod _ hi).symm.trans
    (((measurePreserving_place i).integral_comp (measurableEmbedding_place i) F).trans h.2)⟩

/-- `hop`, as an integral over the positions of the other electrons. -/
theorem hasIntegral_hop_slices (i : Fin N) (K : Config N → Space → ℝ)
    (hK : Continuous fun p : Config N × Space => K p.1 p.2 := by fun_prop) :
    HasIntegral (fun Y => ∫ x, ∫ y, K (place i Y x) y * (ψ (place i Y x) * ψ (place i Y y)))
      (hop ψ i K) := by
  simpa using (hasIntegral_hop hψ i K hK).fubini.slices i

/-- The squared norm of the state from which electron `i` has been removed. -/
theorem hasIntegral_hop_mul_self (i : Fin N) (A : Config N → ℝ) (hA : Continuous A := by fun_prop) :
    HasIntegral (fun Y => (∫ x, A (place i Y x) * ψ (place i Y x)) ^ 2)
      (hop ψ i fun X y => A X * A (update X i y)) :=
  (hasIntegral_hop_slices hψ i fun X y => A X * A (update X i y)).congr (fun Y => by
    --> ⊢ (∫ (x : Space), A (place i Y x) * ψ (place i Y x)) ^ 2 = ∫ (x : Space) (y : Space), A (place i Y x) * A (update (place i Y x) i y) * (ψ (place i Y x) * ψ (place i Y y))
    simp only [update_place, mul_mul_mul_comm (A _) (A _), integral_const_mul, integral_mul_const,
      sq]) rfl

/-- **Removing an electron**: an orbital, which may depend on the positions of the other electrons,
has a nonnegative occupation. -/
theorem hop_mul_self_nonneg (i : Fin N) (A : Config N → ℝ) (hA : Continuous A := by fun_prop) :
    0 ≤ hop ψ i fun X y => A X * A (update X i y) :=
  (hasIntegral_hop_mul_self hψ i A).nonneg fun _ => sq_nonneg _

/-- **Adding an electron**: the Pauli principle for an orbital `B X` that depends on the positions
`X`, symmetrically in those of the electrons `s`. Its squared norm is `n X`. -/
theorem sum_hop_le (s : Finset (Fin N)) (B : Config N → Space → ℝ) {n : Config N → ℝ}
    (hnorm : ∀ X, HasIntegral (fun y => B X y ^ 2) (n X))
    (hsymm : ∀ i ∈ s, ∀ j ∈ s, ∀ X y, B (X ∘ Equiv.swap i j) y = B X y)
    (hB : Continuous fun p : Config N × Space => B p.1 p.2 := by fun_prop)
    (hn : Continuous n := by fun_prop) :
    ∑ i ∈ s, hop ψ i (fun X y => B X y * B (update X i y) (X i)) ≤ 2 * mean ψ n := by
  -- Put an extra electron into the orbital.
  let F (p : Config N × Space) := B p.1 p.2 * ψ p.1
  have hc : Continuous F := hB.mul hψ.1.continuous.fst'
  have hrow (X) : HasIntegral (fun y => F (X, y) ^ 2) (n X * ψ X ^ 2) :=
    ((hnorm X).const_mul (ψ X ^ 2)).congr (fun y => by ring) (mul_comm ..)
  have hi : Integrable (fun p => F p ^ 2) (volume.prod volume) :=
    (integrable_prod_iff (hc.pow 2).aestronglyMeasurable).2
      ⟨.of_forall fun X => (hrow X).1, by simpa [(hrow _).2] using (hasIntegral_mean hψ n).1⟩
  -- Antisymmetrise it with the electrons of each spin in turn.
  have spin (t) (ht : t ⊆ s) (hspin : ∀ i ∈ t, ∀ j ∈ t, i.val < up ↔ j.val < up) :
      ∑ i ∈ t, hop ψ i (fun X y => B X y * B (update X i y) (X i)) ≤ mean ψ n := by
    convert sum_integral_mul_exchange_le
      ((memLp_two_iff_integrable_sq hc.aestronglyMeasurable).2 hi) (s := t)
      fun i hi j hj hij X y => by
        --> i : Fin N;  hi : i ∈ t;  j : Fin N;  hj : j ∈ t;  hij : i ≠ j;  X : Fin N → Space;  y : Space
        --> ⊢ F (X ∘ ⇑(Equiv.swap i j), y) = -F (X, y)
        simp [F, hsymm i (ht hi) j (ht hj), hψ.2.2.1 i j hij (hspin i hi j hj)] using 2
    --> x✝ : Fin N;  a✝ : x✝ ∈ t
    --> ⊢ (hop ψ x✝ fun X y => B X y * B (update X x✝ y) (X x✝)) = ∫ (p : Config N × Space), F p * F (exchange x✝ p)
    · simp only [hop, F, exchange, mul_mul_mul_comm (B _ _) (B _ _)]
    --> ⊢ mean ψ n = ∫ (p : Config N × Space), F p ^ 2
    · simp only [mean, Measure.volume_eq_prod, integral_prod _ hi, (hrow _).2]
  rw [two_mul, ← sum_filter_add_sum_filter_not s (Fin.val · < up)]
  --> ⊢ ((∑ x ∈ s with ↑x < up, hop ψ x fun X y => B X y * B (update X x y) (X x)) + ∑ x ∈ s with ¬↑x < up, hop ψ x fun X y => B X y * B (update X x y) (X x)) ≤ mean ψ n + mean ψ n
  exact add_le_add (spin _ (filter_subset ..) (by grind)) (spin _ (filter_subset ..) (by grind))

end Jellium.DressedPauli

end Jellium.Lower.DressedPauli.Hopping

section Jellium.Lower.DressedPauli.Observables

/-!
# Assisted hopping

The squares of this proof contain four kinds of term: external potentials, pair potentials, one-body
operators, and *assisted hopping*, in which an electron moves from `x` to `y` with an amplitude that
depends on the position `z` of one other electron.

`IsNonneg ρ c h u K` says that a combination of them is nonnegative in the thermodynamic limit.

Each square has a centre, and we integrate over its position to make the terms invariant under
translations. The centres outside the bulk need other one-body terms, so we also show that those are
negligible there.
-/

open MeasureTheory Function Finset Filter Metric

namespace Jellium.DressedPauli

variable {N up : ℕ} {ψ : Config N → ℝ} {f : Space → ℝ} {h h' u u' : Space → Space → ℝ}
  {K K' : Space → Space → Space → ℝ}

/-- The mean of the external potential `f`. -/
noncomputable def external (ψ : Config N → ℝ) (f : Space → ℝ) : ℝ := ∑ i, mean ψ fun X => f (X i)

/-- The mean of `u`, summed over ordered pairs of electrons. -/
noncomputable def pair (ψ : Config N → ℝ) (u : Space → Space → ℝ) : ℝ :=
  ∑ i, ∑ j ∈ univ.erase i, mean ψ fun X => u (X i) (X j)

/-- The mean of the one-body operator with the kernel `h`. -/
noncomputable def oneBody (ψ : Config N → ℝ) (h : Space → Space → ℝ) : ℝ :=
  ∑ i, hop ψ i fun X y => h (X i) y

/-- The mean of the operator that moves an electron from `x` to `y`, with the amplitude `K x y z`
summed over the positions `z` of the others. -/
noncomputable def assistedHop (ψ : Config N → ℝ) (K : Space → Space → Space → ℝ) : ℝ :=
  ∑ i, ∑ j ∈ univ.erase i, hop ψ i fun X y => K (X i) y (X j)

theorem pair_const_mul (c : ℝ) : pair ψ (fun x z => c * u x z) = c * pair ψ u := by
  simp only [pair, mean, mul_assoc, integral_const_mul, mul_sum]

theorem oneBody_const_mul (c : ℝ) : oneBody ψ (fun x y => c * h x y) = c * oneBody ψ h := by
  simp only [oneBody, hop, mul_assoc, integral_const_mul, mul_sum]

theorem assistedHop_const_mul (c : ℝ) :
    assistedHop ψ (fun x y z => c * K x y z) = c * assistedHop ψ K := by
  simp only [assistedHop, hop, mul_assoc, integral_const_mul, mul_sum]

@[simp] theorem pair_zero : pair ψ (fun _ _ => 0) = 0 := by simp [pair, mean]

@[simp] theorem oneBody_zero : oneBody ψ (fun _ _ => 0) = 0 := by simp [oneBody, hop]

@[simp] theorem assistedHop_zero : assistedHop ψ (fun _ _ _ => 0) = 0 := by simp [assistedHop, hop]

section State

variable (hψ : IsState N up ψ)
include hψ

/-- The mean of an external potential, as one convergent integral. -/
theorem hasIntegral_external (f : Space → ℝ) (hf : Continuous f := by fun_prop) :
    HasIntegral (fun X => (∑ i, f (X i)) * ψ X ^ 2) (external ψ f) := by
  simp only [sum_mul]
  --> ⊢ HasIntegral (fun X => ∑ i, f (X i) * ψ X ^ 2) (external ψ f)
  exact .sum fun i _ => hasIntegral_mean hψ fun X => f (X i)

/-- The mean of a pair potential, as one convergent integral. -/
theorem hasIntegral_pair (u : Space → Space → ℝ) (hu : Continuous ↿u := by fun_prop) :
    HasIntegral (fun X => (∑ i, ∑ j ∈ univ.erase i, u (X i) (X j)) * ψ X ^ 2) (pair ψ u) := by
  simp only [sum_mul]
  --> ⊢ HasIntegral (fun X => ∑ x, ∑ i ∈ univ.erase x, u (X x) (X i) * ψ X ^ 2) (pair ψ u)
  exact .sum fun i _ => .sum fun j _ => hasIntegral_mean hψ fun X => u (X i) (X j)

/-- The mean of a one-body operator, as one convergent integral. -/
theorem hasIntegral_oneBody (h : Space → Space → ℝ) (hh : Continuous ↿h := by fun_prop) :
    HasIntegral (fun p : Config N × Space => ∑ i, h (p.1 i) p.2 * (ψ p.1 * ψ (update p.1 i p.2)))
      (oneBody ψ h) :=
  .sum fun i _ => hasIntegral_hop hψ i fun X y => h (X i) y

/-- The mean of assisted hopping, as one convergent integral. -/
theorem hasIntegral_assistedHop (K : Space → Space → Space → ℝ)
    (hK : Continuous ↿K := by fun_prop) :
    HasIntegral (fun p : Config N × Space =>
        ∑ i, (∑ j ∈ univ.erase i, K (p.1 i) p.2 (p.1 j)) * (ψ p.1 * ψ (update p.1 i p.2)))
      (assistedHop ψ K) := by
  simp only [sum_mul]
  --> ⊢ HasIntegral (fun p => ∑ x, ∑ i ∈ univ.erase x, K (p.1 x) p.2 (p.1 i) * (ψ p.1 * ψ (update p.1 x p.2))) (assistedHop ψ K)
  exact .sum fun i _ => .sum fun j _ => hasIntegral_hop hψ i fun X y => K (X i) y (X j)

theorem pair_add (hu : Continuous ↿u) (hu' : Continuous ↿u') :
    pair ψ (fun x z => u x z + u' x z) = pair ψ u + pair ψ u' :=
  (hasIntegral_pair hψ _ (hu.add hu')).unique ((hasIntegral_pair hψ u).add (hasIntegral_pair hψ u'))
    fun _ => by simp only [sum_add_distrib, add_mul]

theorem oneBody_add (hh : Continuous ↿h) (hh' : Continuous ↿h') :
    oneBody ψ (fun x y => h x y + h' x y) = oneBody ψ h + oneBody ψ h' :=
  (hasIntegral_oneBody hψ _ (hh.add hh')).unique
    ((hasIntegral_oneBody hψ h).add (hasIntegral_oneBody hψ h'))
    fun _ => by simp only [sum_add_distrib, add_mul]

theorem assistedHop_add (hK : Continuous ↿K) (hK' : Continuous ↿K') :
    assistedHop ψ (fun x y z => K x y z + K' x y z) = assistedHop ψ K + assistedHop ψ K' :=
  (hasIntegral_assistedHop hψ _ (hK.add hK')).unique
    ((hasIntegral_assistedHop hψ K).add (hasIntegral_assistedHop hψ K'))
    fun _ => by simp only [sum_add_distrib, add_mul]

theorem oneBody_transpose (h : Space → Space → ℝ) (hh : Continuous ↿h := by fun_prop) :
    oneBody ψ (fun x y => h y x) = oneBody ψ h :=
  sum_congr rfl fun i _ => by simpa using hop_transpose hψ i fun X y => h (X i) y

/-- In a real state, an operator and its transpose have the same mean. -/
theorem assistedHop_transpose (K : Space → Space → Space → ℝ) (hK : Continuous ↿K := by fun_prop) :
    assistedHop ψ (fun x y z => K y x z) = assistedHop ψ K :=
  sum_congr rfl fun i _ => sum_congr rfl fun j hj => by
    --> ⊢ (hop ψ i fun X y => (fun x y z => K y x z) (X i) y (X j)) = hop ψ i fun X y => K (X i) y (X j)
    simpa [ne_of_mem_erase hj] using hop_transpose hψ i fun X y => K (X i) y (X j)

/-! ### Integrating over the centre -/

/-- The integral of an external potential over its centre only counts the electrons. -/
theorem average_external (hf : Dominated decay f) :
    HasIntegral (fun R => external ψ fun x => f (x - R)) (N * ∫ x, f x) :=
  (HasIntegral.sum fun i (_ : i ∈ univ) => Localised.hasIntegral (fun X : Config N => X i)
    (hf.comp fun p : Config N × Space => p.1 i - p.2) (integrable_sq_of_isState hψ)).congr
    (fun _ => rfl) (by simp [integral_sub_left_eq_self f, integral_const_mul, hψ.2.2.2])

/-- The mean of a pair potential commutes with the integral over its centre. -/
theorem average_pair (u : Space → Space → ℝ) (hu : Dominated (decay ·.1) ↿u) :
    HasIntegral (fun R => pair ψ fun x z => u (x - R) (z - R))
      (pair ψ fun x z => ∫ R, u (x - R) (z - R)) :=
  .sum fun i _ => .sum fun j _ => Localised.hasIntegral (fun X : Config N => X i)
    (hu.comp fun p : Config N × Space => (p.1 i - p.2, p.1 j - p.2)) (integrable_sq_of_isState hψ)

/-- The mean of a one-body operator commutes with the integral over its centre. -/
theorem average_oneBody (h : Space → Space → ℝ) (hh : Dominated (decay ·.1) ↿h) :
    HasIntegral (fun R => oneBody ψ fun x y => h (x - R) (y - R))
      (oneBody ψ fun x y => ∫ R, h (x - R) (y - R)) :=
  .sum fun i _ => Localised.hasIntegral (fun p : Config N × Space => p.1 i)
    (hh.comp fun p : (Config N × Space) × Space => (p.1.1 i - p.2, p.1.2 - p.2))
    (integrable_hopWeight hψ i)

/-- The mean of assisted hopping commutes with the integral over its centre. -/
theorem average_assistedHop (K : Space → Space → Space → ℝ) (hK : Dominated (decay ·.1) ↿K) :
    HasIntegral (fun R => assistedHop ψ fun x y z => K (x - R) (y - R) (z - R))
      (assistedHop ψ fun x y z => ∫ R, K (x - R) (y - R) (z - R)) :=
  .sum fun i _ => .sum fun j _ => Localised.hasIntegral (fun p : Config N × Space => p.1 i)
    (hK.comp fun p : (Config N × Space) × Space => (p.1.1 i - p.2, p.1.2 - p.2, p.1.1 j - p.2))
    (integrable_hopWeight hψ i)

/-! ### One-body terms are small where there are few electrons -/

/-- The number of nearby electrons bounds a local potential. -/
theorem neg_external_le (hf : Continuous f) {C : ℝ} (hC : ∀ x, |f x| ≤ C * decay x) (R : Space) :
    -external ψ (fun x => f (x - R)) ≤ C * external ψ fun x => decay (x - R) := by
  refine neg_le_iff_add_nonneg.2
    ((((hasIntegral_external hψ fun x => decay (x - R)).const_mul C).add
      (hasIntegral_external hψ fun x => f (x - R))).nonneg fun X => ?_)
  --> X : Config N  ⊢ 0 ≤ C * ((∑ i, decay (X i - R)) * ψ X ^ 2) + (∑ i, f (X i - R)) * ψ X ^ 2
  rw [← mul_assoc, ← add_mul, mul_sum, ← sum_add_distrib]
  --> ⊢ 0 ≤ (∑ x, (C * decay (X x - R) + f (X x - R))) * ψ X ^ 2
  exact mul_nonneg (sum_nonneg fun i _ => by linarith [abs_le.1 (hC (X i - R))]) (sq_nonneg _)

/-- Schur's test: the number of nearby electrons bounds a local operator. -/
theorem neg_oneBody_le (hh : Continuous ↿h) {C : ℝ} (hC : ∀ x y, |h x y| ≤ C * (decay x * decay y))
    (R : Space) :
    -oneBody ψ (fun x y => h (x - R) (y - R)) ≤
      C * (∫ x, decay x) * external ψ fun x => decay (x - R) := by
  rw [oneBody, external, mul_sum, ← sum_neg_distrib]
  --> ⊢ (∑ x, -hop ψ x fun X y => h (X x - R) (y - R)) ≤ ∑ i, (C * ∫ (x : Space), decay x) * mean ψ fun X => decay (X i - R)
  refine sum_le_sum fun i _ => ?_
  --> i : Fin N;  x✝ : i ∈ univ
  --> ⊢ (-hop ψ i fun X y => h (X i - R) (y - R)) ≤ (C * ∫ (x : Space), decay x) * mean ψ fun X => decay (X i - R)
  have hm := (hasIntegral_mean hψ fun X => decay (X i - R)).prod
    ((HasIntegral.of_integrable integrable_decay).comp_sub_right R)
  --> hm : HasIntegral (fun x => decay (x.1 i - R) * ψ x.1 ^ 2 * decay (x.2 - R)) ((mean ψ fun X => decay (X i - R)) * ∫ (x : Space), decay x)
  have := (((hm.add (hm.comp_exchange i)).const_mul (C / 2)).add
    (hasIntegral_hop hψ i fun X y => h (X i - R) (y - R))).nonneg fun ⟨X, y⟩ => by
      --> x✝ : Config N × Space;  X : Config N;  y : Space
      --> ⊢ 0 ≤ C / 2 * (decay ((X, y).1 i - R) * ψ (X, y).1 ^ 2 * decay ((X, y).2 - R) + decay ((exchange i (X, y)).1 i - R) * ψ (exchange i (X, y)).1 ^ 2 * decay ((exchange i (X, y)).2 - R)) + h ((X, y).1 i - R) ((X, y).2 - R) * (ψ (X, y).1 * ψ (update (X, y).1 i (X, y).2))
      obtain ⟨h1, h2⟩ := abs_le.1 (hC (X i - R) (y - R))
      --> h1 : -(C * (decay (X i - R) * decay (y - R))) ≤ h (X i - R) (y - R)
      --> h2 : h (X i - R) (y - R) ≤ C * (decay (X i - R) * decay (y - R))
      simp only [exchange, update_self]
      --> ⊢ 0 ≤ C / 2 * (decay (X i - R) * ψ X ^ 2 * decay (y - R) + decay (y - R) * ψ (update X i y) ^ 2 * decay (X i - R)) + h (X i - R) (y - R) * (ψ X * ψ (update X i y))
      linear_combination (ψ X + ψ (update X i y)) ^ 2 / 4 * h1 +
        (ψ X - ψ (update X i y)) ^ 2 / 4 * h2
  --> this : 0 ≤ C / 2 * (((mean ψ fun X => decay (X i - R)) * ∫ (x : Space), decay x) + (mean ψ fun X => decay (X i - R)) * ∫ (x : Space), decay x) + hop ψ i fun X y => h (X i - R) (y - R)
  linear_combination this

/-- A decaying field with its centre in `s` sees the electrons near `s`, and the others only through
its tail. -/
theorem setIntegral_external_le (s : Set Space) (r : ℝ) :
    ∫ R in s, external ψ (fun x => decay (x - R)) ≤
      (∫ x, decay x) * meanCount (thickening r s) ψ + N * ∫ x in (ball 0 r)ᶜ, decay x := by
  have hsq : HasIntegral (ψ · ^ 2) 1 := .of_ne_zero hψ.2.2.2 one_ne_zero
  have hi (i) : Integrable (fun p : Config N × Space => decay (p.1 i - p.2) * ψ p.1 ^ 2)
      (volume.prod (volume.restrict s)) :=
    (Localised.integrable_mul (fun X : Config N => X i)
      (dominated_decay.comp fun p : Config N × Space => p.1 i - p.2) hsq.1).mono_measure
      (Measure.prod_mono le_rfl Measure.restrict_le_self)
  rw [← mul_one ((N : ℝ) * _)]
  --> ⊢ … ≤ … + (↑N * …) * 1
  refine (integral_finsetSum _ fun i _ => (hi i).integral_prod_right).trans_le
    ((HasIntegral.sum fun i _ => ⟨(hi i).integral_prod_left,
      (integral_prod _ (hi i)).symm.trans (integral_prod_symm _ (hi i))⟩).le
      (((HasIntegral.of_integrable
        (integrable_countIn_mul hψ isOpen_thickening.measurableSet)).const_mul _).add
        (hsq.const_mul _)) fun X => ?_)
  --> X : Config N
  --> ⊢ ∑ i, ∫ (y : Space) in s, decay ((X, y).1 i - (X, y).2) * ψ (X, y).1 ^ 2 ≤ (∫ (x : Space), decay x) * (countIn (thickening r s) X * ψ X ^ 2) + … * ψ X ^ 2
  have (z : Space) : ∫ R in s, decay (z - R) ≤
      (∫ x, decay x) * (thickening r s).indicator 1 z + ∫ x in (ball 0 r)ᶜ, decay x := by
    by_cases hz : z ∈ thickening r s
    --> hz : z ∈ thickening r s
    · refine le_add_of_le_of_nonneg ?_ (integral_nonneg decay_nonneg)
      --> ⊢ ∫ (R : Space) in s, decay (z - R) ≤ (∫ (x : Space), decay x) * (thickening r s).indicator 1 z
      simpa [hz] using setIntegral_comp_sub_le integrable_decay decay_nonneg s z
    --> hz : z ∉ thickening r s
    · simpa [hz] using setIntegral_comp_sub_le_tail integrable_decay decay_nonneg hz
  simp only [integral_mul_const, ← sum_mul]
  --> ⊢ (∑ i, ∫ (a : Space) in s, decay (X i - a)) * ψ X ^ 2 ≤ …
  grw [sum_le_sum fun i _ => this (X i)]
  --> ⊢ (∑ i, ((∫ (x : Space), decay x) * (thickening r s).indicator 1 (X i) + …)) * ψ X ^ 2 ≤ (∫ (x : Space), decay x) * (countIn (thickening r s) X * ψ X ^ 2) + (↑N * ∫ (x : Space) in (ball 0 r)ᶜ, decay x) * ψ X ^ 2
  simp [sum_add_distrib, ← mul_sum, countIn, add_mul, mul_assoc]

end State

variable {ρ c c' : ℝ}

/-- Centres outside the bulk are near few electrons. -/
theorem eventually_setIntegral_external_le (B : Bulk ρ) {C ε : ℝ} (hC : 0 ≤ C) (hε : 0 < ε) :
    ∀ᶠ m in atTop, C * ∫ R in (B.Λ m)ᶜ, external (B.ψ m) (fun x => decay (x - R)) ≤ B.N m * ε := by
  obtain ⟨r, hr⟩ :=
    (((tendsto_setIntegral_compl_ball integrable_decay).const_mul C).eventually_le_const
      (u := ε / 2) (by simpa)).exists
  --> r : ℝ;  hr : C * ∫ (y : Space) in (ball 0 r)ᶜ, decay y ≤ ε / 2
  filter_upwards [((B.confined r).const_mul (C * ∫ x, decay x)).eventually_le_const
    (u := ε / 2) (by simpa)] with m hm
  --> m : ℕ
  --> hm : (C * ∫ (x : Space), decay x) * (meanCount (thickening r (B.Λ m)ᶜ) (B.ψ m) / ↑(B.N m)) ≤ ε / 2
  rw [mul_div, div_le_iff₀ (Nat.cast_pos.2 (B.card_pos m))] at hm
  --> hm : (C * ∫ (x : Space), decay x) * meanCount (thickening r (B.Λ m)ᶜ) (B.ψ m) ≤ ε / 2 * ↑(B.N m)
  linear_combination hm + (B.N m : ℝ) * hr + C * setIntegral_external_le (B.isState m) (B.Λ m)ᶜ r

/-- At the density `ρ`, the sum of a constant `c` per electron, the one-body operator `h`, the pair
potential `u` and the assisted hopping `K` is nonnegative in the thermodynamic limit. -/
structure IsNonneg (ρ c : ℝ) (h u : Space → Space → ℝ) (K : Space → Space → Space → ℝ) : Prop where
  /-- The inequality holds in every bulk, up to an error `o(N)`. -/
  eventually (B : Bulk ρ) {ε : ℝ} (hε : 0 < ε) :
    ∀ᶠ m in atTop, 0 ≤ B.N m * (c + ε) + oneBody (B.ψ m) h + pair (B.ψ m) u + assistedHop (B.ψ m) K
  continuous_oneBody : Continuous ↿h := by fun_prop
  continuous_pair : Continuous ↿u := by fun_prop
  continuous_assisted : Continuous ↿K := by fun_prop

namespace IsNonneg

theorem add (H : IsNonneg ρ c h u K) (H' : IsNonneg ρ c' h' u' K') :
    IsNonneg ρ (c + c') (fun x y => h x y + h' x y) (fun x z => u x z + u' x z)
      fun x y z => K x y z + K' x y z := by
  refine ⟨fun B ε hε => ?_, H.2.add H'.2, H.3.add H'.3, H.4.add H'.4⟩
  --> B : Bulk ρ;  ε : ℝ;  hε : 0 < ε
  --> ⊢ ∀ᶠ (m : ℕ) in atTop, 0 ≤ ((↑(B.N m) * (c + c' + ε) + oneBody (B.ψ m) fun x y => h x y + h' x y) + pair (B.ψ m) fun x z => u x z + u' x z) + assistedHop (B.ψ m) fun x y z => K x y z + K' x y z
  filter_upwards [H.1 B (half_pos hε), H'.1 B (half_pos hε)] with m hm hm'
  --> m : ℕ;  hm : 0 ≤ ↑(B.N m) * (c + ε / 2) + oneBody (B.ψ m) h + pair (B.ψ m) u + assistedHop (B.ψ m) K
  --> hm' : 0 ≤ ↑(B.N m) * (c' + ε / 2) + oneBody (B.ψ m) h' + pair (B.ψ m) u' + assistedHop (B.ψ m) K'
  have hψ := B.isState m
  --> hψ : IsState (B.N m) (B.up m) (B.ψ m)
  rw [oneBody_add hψ H.2 H'.2, pair_add hψ H.3 H'.3, assistedHop_add hψ H.4 H'.4]
  --> ⊢ 0 ≤ ↑(B.N m) * (c + c' + ε) + (oneBody (B.ψ m) h + oneBody (B.ψ m) h') + (pair (B.ψ m) u + pair (B.ψ m) u') + (assistedHop (B.ψ m) K + assistedHop (B.ψ m) K')
  linear_combination hm + hm'

/-- An inequality for all finite systems holds in the bulk. -/
theorem of_forall (hu : Continuous ↿u) (hK : Continuous ↿K)
    (H : ∀ N up ψ, IsState N up ψ → 0 ≤ N * c + pair ψ u + assistedHop ψ K) :
    IsNonneg ρ c (fun _ _ => 0) u K where
  eventually B ε hε := .of_forall fun m => by
    --> ⊢ 0 ≤ (↑(B.N m) * (c + ε) + oneBody (B.ψ m) fun x x_1 => 0) + pair (B.ψ m) u + assistedHop (B.ψ m) K
    rw [oneBody_zero]
    --> ⊢ 0 ≤ ↑(B.N m) * (c + ε) + 0 + pair (B.ψ m) u + assistedHop (B.ψ m) K
    linear_combination H _ _ _ (B.isState m) + (B.N m : ℝ) * hε.le

theorem sum {c : ℕ → ℝ} {h u : ℕ → Space → Space → ℝ} {K : ℕ → Space → Space → Space → ℝ}
    (H : ∀ s, IsNonneg ρ (c s) (h s) (u s) (K s)) (n : ℕ) :
    IsNonneg ρ (∑ s ∈ range n, c s) (fun x y => ∑ s ∈ range n, h s x y)
      (fun x z => ∑ s ∈ range n, u s x z) fun x y z => ∑ s ∈ range n, K s x y z := by
  induction n with
  --> ⊢ IsNonneg ρ (∑ s ∈ range 0, c s) (fun x y => ∑ s ∈ range 0, h s x y) (fun x z => ∑ s ∈ range 0, u s x z) fun x y z => ∑ s ∈ range 0, K s x y z
  | zero => exact of_forall continuous_const continuous_const (by simp)
  --> ih : IsNonneg ρ (∑ s ∈ range n, c s) (fun x y => ∑ s ∈ range n, h s x y) (fun x z => ∑ s ∈ range n, u s x z) fun x y z => ∑ s ∈ range n, K s x y z
  --> ⊢ IsNonneg ρ (∑ s ∈ range (n + 1), c s) (fun x y => ∑ s ∈ range (n + 1), h s x y) (fun x z => ∑ s ∈ range (n + 1), u s x z) fun x y z => ∑ s ∈ range (n + 1), K s x y z
  | succ n ih => simpa only [sum_range_succ] using ih.add (H n)

/-- Only the symmetric part of the assisted hopping matters. -/
theorem congr (H : IsNonneg ρ c h u K) (hc : c = c') (hh : ∀ x y, h x y = h' x y)
    (hu : ∀ x z, u x z = u' x z) (hK : ∀ x y z, K x y z + K y x z = K' x y z + K' y x z)
    (hK' : Continuous ↿K' := by fun_prop) : IsNonneg ρ c' h' u' K' := by
  rw [← hc, ← funext₂ hh, ← funext₂ hu]
  --> ⊢ IsNonneg ρ c h u K'
  refine ⟨fun B ε hε => (H.1 B hε).mono fun m hm => ?_, H.2, H.3, hK'⟩
  --> B : Bulk ρ;  ε : ℝ;  hε : 0 < ε;  m : ℕ
  --> hm : 0 ≤ ↑(B.N m) * (c + ε) + oneBody (B.ψ m) h + pair (B.ψ m) u + assistedHop (B.ψ m) K
  --> ⊢ 0 ≤ ↑(B.N m) * (c + ε) + oneBody (B.ψ m) h + pair (B.ψ m) u + assistedHop (B.ψ m) K'
  have hψ := B.isState m
  --> hψ : IsState (B.N m) (B.up m) (B.ψ m)
  have hcont := H.4
  --> hcont : Continuous ↿K
  have := congrArg (assistedHop (B.ψ m)) (funext₃ hK)
  --> this : (assistedHop (B.ψ m) fun a b c => K a b c + K b a c) = assistedHop (B.ψ m) fun a b c => K' a b c + K' b a c
  rw [assistedHop_add hψ hcont (by fun_prop), assistedHop_add hψ hK' (by fun_prop),
    assistedHop_transpose hψ K, assistedHop_transpose hψ K'] at this
  --> this : assistedHop (B.ψ m) K + assistedHop (B.ψ m) K = assistedHop (B.ψ m) K' + assistedHop (B.ψ m) K'
  linarith

end IsNonneg

end Jellium.DressedPauli

end Jellium.Lower.DressedPauli.Observables

section Jellium.Lower.DressedPauli.Bound

/-!
# From a sum of squares to a lower bound

If the assisted hopping cancels in a sum of squares, then what remains is a function of the momentum
and a pair potential. If these lie below the kinetic energy and the screened repulsion, then the
constant term bounds the energy (`IsNonneg.isLowerBound`).
-/

open MeasureTheory Function Finset Real
open scoped FourierTransform RealInnerProductSpace

namespace Jellium.DressedPauli

open OneBody

variable {N up : ℕ} {ψ : Config N → ℝ} {h u : Space → Space → ℝ} {H : Space → ℝ} {α μ c : ℝ}

/-- The kernel `h` is that of the even function `H` of the momentum. -/
def HasSymbol (h : Space → Space → ℝ) (H : Space → ℝ) : Prop :=
  ∀ x y, HasIntegral (fun ξ => H ((2 * π) • ξ) * cos (2 * π * ⟪x - y, ξ⟫)) (h x y)

section State

variable (hψ : IsState N up ψ)
include hψ

/-- The momentum distribution of one electron is the cosine transform of its density matrix. -/
theorem hasIntegral_hop_cos (i : Fin N) (ξ : Space) :
    HasIntegral (fun Y => ‖∫ z, (𝐞 (-⟪z, ξ⟫) : ℂ) * ψ (place i Y z)‖ ^ 2)
      (hop ψ i fun X y => cos (2 * π * ⟪X i - y, ξ⟫)) := by
  let C (X : Config N) := cos (2 * π * -⟪X i, ξ⟫)
  let S (X : Config N) := sin (2 * π * -⟪X i, ξ⟫)
  refine ((hasIntegral_hop_mul_self hψ i C).add (hasIntegral_hop_mul_self hψ i S)).congr
    (fun Y => ?_) (((hasIntegral_hop hψ i fun X y => C X * C (update X i y)).add
      (hasIntegral_hop hψ i fun X y => S X * S (update X i y))).congr (fun p => ?_) rfl).2
  --> Y : Others i
  --> ⊢ … = (∫ (x : Space), C (place i Y x) * ψ (place i Y x)) ^ 2 + (∫ (x : Space), S (place i Y x) * ψ (place i Y x)) ^ 2
  · obtain ⟨φ, hφ⟩ := exists_schwartz_eq_slice hψ i Y
    --> φ : SchwartzMap Space ℂ;  hφ : (fun z => ↑(ψ (place i Y z))) = ⇑φ
    have hi : Integrable fun z => (𝐞 (-⟪z, ξ⟫) : ℂ) * ψ (place i Y z) :=
      Integrable.bdd_mul (c := 1) (hφ ▸ φ.integrable)
        (Continuous.aestronglyMeasurable (by fun_prop)) (.of_forall fun _ => (Circle.norm_coe _).le)
    rw [RCLike.norm_sq_eq_def, ← integral_re hi, ← integral_im hi]
    --> ⊢ ((∫ (x : Space), RCLike.re (↑(𝐞 (-⟪x, ξ⟫)) * ↑(ψ (place i Y x)))) * ∫ (x : Space), RCLike.re (↑(𝐞 (-⟪x, ξ⟫)) * ↑(ψ (place i Y x)))) + (∫ (x : Space), RCLike.im (↑(𝐞 (-⟪x, ξ⟫)) * ↑(ψ (place i Y x)))) * ∫ (x : Space), RCLike.im (↑(𝐞 (-⟪x, ξ⟫)) * ↑(ψ (place i Y x))) = …
    simp [C, S, sq, fourierChar_apply, Complex.exp_re, Complex.exp_im]
  --> p : Config N × Space
  --> ⊢ (fun X y => cos (2 * π * ⟪X i - y, ξ⟫)) p.1 p.2 * (ψ p.1 * ψ (update p.1 i p.2)) = C p.1 * C (update p.1 i p.2) * (ψ p.1 * ψ (update p.1 i p.2)) + S p.1 * S (update p.1 i p.2) * (ψ p.1 * ψ (update p.1 i p.2))
  · simp [C, S, inner_sub_left, mul_sub, cos_sub, add_mul]

/-- The occupation of a plane wave is the mean of a one-body operator. -/
theorem occupation_planeWave (ξ : Space) :
    occupation ψ univ (fun z => 𝐞 (-⟪z, ξ⟫)) =
      .ofReal (oneBody ψ fun x y => cos (2 * π * ⟪x - y, ξ⟫)) := by
  have hi (i) := hasIntegral_hop_cos hψ i ξ
  --> hi : ∀ (i : Fin N), HasIntegral (fun Y => ‖∫ (z : Space), ↑(𝐞 (-⟪z, ξ⟫)) * ↑(ψ (place i Y z))‖ ^ 2) (hop ψ i fun X y => cos (2 * π * ⟪X i - y, ξ⟫))
  rw [oneBody, ENNReal.ofReal_sum_of_nonneg fun i _ => (hi i).nonneg fun _ => sq_nonneg _]
  --> ⊢ … = ∑ i, ENNReal.ofReal (hop ψ i fun X y => cos (2 * π * ⟪X i - y, ξ⟫))
  rw [occupation, sliceSum]
  --> ⊢ ∑ i, ∫⁻ (y : Others i), ‖∫ (z : Space), ↑(𝐞 (-⟪z, ξ⟫)) * (fun z => ↑(ψ (place i y z))) z‖ₑ ^ 2 = …
  refine sum_congr rfl fun i _ => ?_
  --> i : Fin N;  x✝ : i ∈ univ
  --> ⊢ ∫⁻ (y : Others i), ‖∫ (z : Space), ↑(𝐞 (-⟪z, ξ⟫)) * (fun z => ↑(ψ (place i y z))) z‖ₑ ^ 2 = ENNReal.ofReal (hop ψ i fun X y => cos (2 * π * ⟪X i - y, ξ⟫))
  rw [← (hi i).2, ofReal_integral_eq_lintegral_ofReal (hi i).1 (.of_forall fun _ => sq_nonneg _)]
  --> ⊢ … = ∫⁻ (x : Others i), ENNReal.ofReal (‖∫ (z : Space), ↑(𝐞 (-⟪z, ξ⟫)) * ↑(ψ (place i x z))‖ ^ 2)
  simp only [enorm_sq_eq_ofReal]

/-- The mean of a convolution is that of its symbol over the momentum distribution. -/
theorem HasSymbol.hasIntegral (hh : HasSymbol h H) :
    HasIntegral (fun ξ => H ((2 * π) • ξ) * oneBody ψ fun x y => cos (2 * π * ⟪x - y, ξ⟫))
      (oneBody ψ h) := by
  have hH : Integrable fun ξ => H ((2 * π) • ξ) := by simpa using (hh 0 0).1
  simp only [oneBody, mul_sum]
  --> ⊢ HasIntegral (fun ξ => ∑ i, H ((2 * π) • ξ) * hop ψ i fun X y => cos (2 * π * ⟪X i - y, ξ⟫)) (∑ i, hop ψ i fun X y => h (X i) y)
  refine .sum fun i _ => ?_
  --> i : Fin N;  x✝ : i ∈ univ  ⊢ HasIntegral (fun ξ => …) (hop ψ i fun X y => h (X i) y)
  have hi := (hH.mul_prod (integrable_hopWeight hψ i)).mul_bdd (c := 1)
    (g := fun p => cos (2 * π * ⟪p.2.1 i - p.2.2, p.1⟫))
    (Continuous.aestronglyMeasurable (by fun_prop)) (.of_forall fun _ => abs_cos_le_one _)
  --> hi : Integrable (fun x => H ((2 * π) • x.1) * (ψ x.2.1 * ψ (update x.2.1 i x.2.2)) * cos (2 * π * ⟪x.2.1 i - x.2.2, x.1⟫)) (volume.prod volume)
  simp only [mul_right_comm _ _ (cos _)] at hi
  --> hi : Integrable (fun x => H ((2 * π) • x.1) * … * (ψ x.2.1 * ψ (update x.2.1 i x.2.2))) (volume.prod volume)
  refine .congr ⟨hi.integral_prod_left, (integral_prod _ hi).symm.trans (integral_prod_symm _ hi)⟩
    (fun ξ => ?_) ?_
  --> ξ : Space
  --> ⊢ (H ((2 * π) • ξ) * …) = ∫ (y : Config N × Space), H ((2 * π) • (ξ, y).1) * cos (2 * π * ⟪(ξ, y).2.1 i - (ξ, y).2.2, (ξ, y).1⟫) * (ψ (ξ, y).2.1 * ψ (update (ξ, y).2.1 i (ξ, y).2.2))
  · simp only [hop, mul_assoc (H _), integral_const_mul]
  --> ⊢ (hop ψ i fun X y => h (X i) y) = ∫ (y : Config N × Space) (x : Space), H ((2 * π) • (x, y).1) * cos (2 * π * ⟪(x, y).2.1 i - (x, y).2.2, (x, y).1⟫) * (ψ (x, y).2.1 * ψ (update (x, y).2.1 i (x, y).2.2))
  · simp only [hop, integral_mul_const, (hh _ _).2]

/-- A function of the momentum that lies below `k ^ 2 / 2 - μ` has a mean below the kinetic energy
less `N μ`. -/
theorem HasSymbol.oneBody_le (hh : HasSymbol h H) (hH : ∀ k, H k ≤ ‖k‖ ^ 2 / 2 - μ) :
    oneBody ψ h ≤ kinetic ψ - N * μ := by
  have := isFiniteMeasure_momentumDist hψ univ
  --> this : IsFiniteMeasure (momentumDist ψ univ)
  have hk := (integrable_norm_sq_momentumDist hψ univ).div_const 2
  --> hk : Integrable (fun x => ‖x‖ ^ 2 / 2) (momentumDist ψ univ)
  have hi : Integrable (fun k => ‖k‖ ^ 2 / 2 - μ) (momentumDist ψ univ) :=
    hk.sub (integrable_const μ)
  have heq : ∫ k, ‖k‖ ^ 2 / 2 - μ ∂momentumDist ψ univ = kinetic ψ - N * μ := by
    rw [integral_sub hk (integrable_const μ), integral_div, integral_norm_sq_momentumDist hψ,
      integral_const_momentumDist hψ, card_fin, mul_div_cancel_left₀ _ two_ne_zero]
  have hm := measurable_occupation hψ.1.continuous (κ := fun ξ z => 𝐞 (-⟪z, ξ⟫)) (by fun_prop) univ
  --> hm : Measurable fun R => occupation ψ univ fun z => ↑(𝐞 (-⟪z, R⟫))
  have hemb := measurableEmbedding_const_smul₀ (α := Space) two_pi_pos.ne'
  --> hemb : MeasurableEmbedding fun x => (2 * π) • x
  rw [momentumDist, hemb.integrable_map_iff,
    integrable_withDensity_iff hm (by simp [occupation_planeWave hψ])] at hi
  --> hi : Integrable (fun x => ((fun k => ‖k‖ ^ 2 / 2 - μ) ∘ fun x => (2 * π) • x) x * (occupation ψ univ fun z => ↑(𝐞 (-⟪z, x⟫))).toReal) volume
  rw [momentumDist, hemb.integral_map,
    integral_withDensity_eq_integral_toReal_smul hm (by simp [occupation_planeWave hψ])] at heq
  --> heq : ∫ (x : Space), (occupation ψ univ fun z => ↑(𝐞 (-⟪z, x⟫))).toReal • (‖(2 * π) • x‖ ^ 2 / 2 - μ) ∂volume = kinetic ψ - ↑N * μ
  refine (hh.hasIntegral hψ).le ⟨hi, by simpa [mul_comm] using heq⟩ fun ξ => ?_
  --> ξ : Space
  --> ⊢ (H ((2 * π) • ξ) * oneBody ψ fun x y => cos (2 * π * ⟪x - y, ξ⟫)) ≤ ((fun k => ‖k‖ ^ 2 / 2 - μ) ∘ fun x => (2 * π) • x) ξ * (occupation ψ univ fun z => ↑(𝐞 (-⟪z, ξ⟫))).toReal
  have h0 : 0 ≤ oneBody ψ fun x y => cos (2 * π * ⟪x - y, ξ⟫) :=
    sum_nonneg fun i _ => (hasIntegral_hop_cos hψ i ξ).nonneg fun _ => sq_nonneg _
  rw [occupation_planeWave hψ, ENNReal.toReal_ofReal h0]
  --> ⊢ … ≤ … * oneBody ψ fun x y => cos (2 * π * ⟪x - y, ξ⟫)
  exact mul_le_mul_of_nonneg_right (hH _) h0

/-- A pair potential that lies below the screened repulsion has a smaller mean. We halve the
repulsion, since `pair` counts ordered pairs. -/
theorem pair_le_pairEnergy (hα : 0 ≤ α) (hc : Continuous ↿u)
    (hu : ∀ x z, x ≠ z → u x z ≤ screened α (x - z) / 2) :
    pair ψ u ≤ pairEnergy (screened α) ψ := by
  have hcont := hψ.1.continuous
  --> hcont : Continuous ψ
  have hi : Integrable fun X => pairSum (screened α) X * ψ X ^ 2 := by
    simp only [pairSum, sum_mul]
    --> ⊢ Integrable (fun X => ∑ x, ∑ i < x, screened α (X x - X i) * ψ X ^ 2) volume
    refine integrable_finsetSum _ fun i _ => integrable_finsetSum _ fun j _ =>
      (integrable_one_div_norm_sub_apply_mul i j (f := (ψ · ^ 2)) (by fun_prop)
        (hψ.2.1.mono fun X hX h => by simp [h] at hX)).mono'
        (((measurable_coulombPart _).comp (by fun_prop)).mul (by fun_prop)).aestronglyMeasurable
        (.of_forall fun X => ?_)
    --> i : Fin N;  x✝¹ : i ∈ univ;  j : Fin N;  x✝ : j ∈ Iio i;  X : Fin N → Space
    --> ⊢ ‖screened α (X i - X j) * ψ X ^ 2‖ ≤ 1 / ‖X i - X j‖ * ψ X ^ 2
    grw [norm_of_nonneg (mul_nonneg (coulombPart_nonneg ..) (sq_nonneg _)), ← screened_le hα]
  rw [← (hasIntegral_pair hψ u).2]
  --> ⊢ ∫ (x : Config N), (∑ i, ∑ j ∈ univ.erase i, u (x i) (x j)) * ψ x ^ 2 ≤ pairEnergy (screened α) ψ
  refine integral_mono_ae (hasIntegral_pair hψ u).1 hi (ae_injective_configuration.mono fun X hX =>
    mul_le_mul_of_nonneg_right ((sum_le_sum fun i _ =>
      sum_le_sum fun j hj => hu _ _ (hX.ne (ne_of_mem_erase hj).symm)).trans ?_) (sq_nonneg _))
  --> X : Fin N → Space;  hX : Injective X
  --> ⊢ ∑ i, ∑ i_1 ∈ univ.erase i, screened α (X i - X i_1) / 2 ≤ pairSum (screened α) X
  simp [← sum_div, sum_sum_eq_pairSum (coulombPart_sub_comm _)]

end State

/-- **The lower bound from a sum of squares** whose assisted hopping cancels. It holds for every
cell and every polarisation. The number `μ` is the chemical potential, and `1 / α` is the distance
beyond which we use only Onsager's electrostatic inequality. -/
theorem IsNonneg.isLowerBound {e : Fin 3 → Space} (he : 0 < cellVolume e) {b : ℝ}
    (S : IsNonneg (1 / cellVolume e) c h u fun _ _ _ => 0) (hα : 0 < α) (hh : HasSymbol h H)
    (hH : ∀ k, H k ≤ ‖k‖ ^ 2 / 2 - μ) (hu : ∀ x z, x ≠ z → u x z ≤ screened α (x - z) / 2)
    (hb : b < μ - c - α / √π - π * (1 / cellVolume e) / (2 * α ^ 2)) (up : ℕ → ℕ) :
    IsLowerBound e up b := by
  by_contra hnot
  --> hnot : ¬IsLowerBound e up b  ⊢ False
  obtain ⟨B, hB, -⟩ := exists_bulk_of_not_isLowerBound he hnot
  --> B : Bulk (1 / cellVolume e);  hB : B.EnergyLE b
  refine hb.not_ge (le_of_forall_pos_le_add fun ε hε => ?_)
  --> ε : ℝ;  hε : 0 < ε  ⊢ μ - c - α / √π - π * (1 / cellVolume e) / (2 * α ^ 2) ≤ b + ε
  obtain ⟨m, henergy, hS⟩ := ((hB.screened hα (half_pos hε)).and (S.1 B (half_pos hε))).exists
  --> m : ℕ
  --> henergy : (kinetic (B.ψ m) + pairEnergy (screened α) (B.ψ m)) / ↑(B.N m) ≤ b + α / √π + π * (1 / cellVolume e) / (2 * α ^ 2) + ε / 2
  --> hS : 0 ≤ ↑(B.N m) * (c + ε / 2) + oneBody (B.ψ m) h + pair (B.ψ m) u + assistedHop (B.ψ m) fun x x_1 x_2 => 0
  have hN : (0 : ℝ) < B.N m := Nat.cast_pos.2 (B.card_pos m)
  rw [div_le_iff₀ hN] at henergy
  --> henergy : kinetic (B.ψ m) + pairEnergy (screened α) (B.ψ m) ≤ (… + ε / 2) * ↑(B.N m)
  rw [assistedHop_zero] at hS
  --> hS : 0 ≤ ↑(B.N m) * (c + ε / 2) + oneBody (B.ψ m) h + pair (B.ψ m) u + 0
  refine le_of_mul_le_mul_left ?_ hN
  --> ⊢ ↑(B.N m) * (μ - c - α / √π - π * (1 / cellVolume e) / (2 * α ^ 2)) ≤ ↑(B.N m) * (b + ε)
  linear_combination henergy + hS + hh.oneBody_le (B.isState m) hH +
    pair_le_pairEnergy (B.isState m) hα.le S.3 hu

end Jellium.DressedPauli

end Jellium.Lower.DressedPauli.Bound

section Jellium.Lower.DressedPauli.Gaussian

/-!
# Correlated Gaussians

A function of a triangle, such as a rotation-invariant kernel, can be expanded in the Gaussians
`exp (-a ‖x‖² - b ‖y‖² - c ‖x - y‖²)` of its three sides. Every integral that we need then follows
from the star-triangle relation of electrical networks (`hasIntegral_star`).

The squares combine two Gaussians in four ways, each of which gives a Gaussian again. They are
`Shape.product`, `Shape.chain`, `Shape.compose` and `Shape.average`.
-/

open MeasureTheory Finset Real
open scoped RealInnerProductSpace

namespace Jellium.DressedPauli

/-- The integral of `exp (-s ‖x‖²)`. -/
noncomputable def mass (s : ℝ) : ℝ := π / s * √(π / s)

theorem mass_eq_rpow {s : ℝ} (hs : 0 < s) : mass s = (π / s) ^ (3 / 2 : ℝ) := by
  rw [mass, sqrt_eq_rpow, ← rpow_one_add' (by positivity)] <;> norm_num

theorem mass_mul_mass {s t : ℝ} (hs : 0 < s) (ht : 0 < t) :
    mass s * mass t = π ^ 3 / (s * t * √(s * t)) := by
  simp only [mass, sqrt_div pi_pos.le, sqrt_mul hs.le]
  --> ⊢ π / s * (√π / √s) * (π / t * (√π / √t)) = π ^ 3 / (s * t * (√s * √t))
  field_simp
  --> ⊢ √π ^ 2 = π
  exact sq_sqrt pi_pos.le

theorem hasIntegral_exp {s : ℝ} (hs : 0 < s) :
    HasIntegral (fun x : Space => exp (-s * ‖x‖ ^ 2)) (mass s) := by
  rw [mass_eq_rpow hs]
  --> ⊢ HasIntegral (fun x => rexp (-s * ‖x‖ ^ 2)) ((π / s) ^ (3 / 2))
  exact .of_ne_zero (by simpa using GaussianFourier.integral_rexp_neg_mul_sq_norm (V := Space) hs)
    (by positivity)

/-- Gaussians decay fast enough to be orbitals. -/
theorem dominated_exp {s : ℝ} (hs : 0 < s) : Dominated decay fun x => exp (-s * ‖x‖ ^ 2) := by
  refine ⟨by fun_prop, 2 * exp s / s ^ 2, by positivity, fun x => ?_⟩
  --> x : Space  ⊢ |rexp (-s * ‖x‖ ^ 2)| ≤ 2 * rexp s / s ^ 2 * decay x
  rw [abs_exp, show -s * ‖x‖ ^ 2 = s - s * (1 + ‖x‖ ^ 2) by ring, exp_sub]
  --> ⊢ rexp s / rexp (s * (1 + ‖x‖ ^ 2)) ≤ 2 * rexp s / s ^ 2 * decay x
  grw [← pow_div_factorial_le_exp (s * (1 + ‖x‖ ^ 2)) (by positivity) 2]
  --> ⊢ rexp s / ((s * (1 + ‖x‖ ^ 2)) ^ 2 / ↑(Nat.factorial 2)) ≤ 2 * rexp s / s ^ 2 * decay x
  simp [decay, field]

/-- The Fourier transform of a Gaussian. -/
theorem hasSymbol_exp {s : ℝ} (hs : 0 < s) :
    HasSymbol (fun x y => exp (-s * ‖x - y‖ ^ 2))
      fun k => mass s * exp (-(1 / (4 * s)) * ‖k‖ ^ 2) := fun x y => by
  --> ⊢ HasIntegral (fun ξ => (fun k => mass s * rexp (-(1 / (4 * s)) * ‖k‖ ^ 2)) ((2 * π) • ξ) * cos (2 * π * ⟪x - y, ξ⟫)) ((fun x y => rexp (-s * ‖x - y‖ ^ 2)) x y)
  have hb : 0 < π ^ 2 / s := by positivity
  have hi := GaussianFourier.integrable_cexp_neg_mul_sq_norm_add (b := (π ^ 2 / s : ℝ)) hb
    (2 * π * .I) (x - y)
  --> hi : Integrable (fun v => Complex.exp (-↑(π ^ 2 / s) * ↑‖v‖ ^ 2 + 2 * ↑π * Complex.I * ↑⟪x - y, v⟫)) volume
  have heq : ∫ ξ : Space, Complex.exp (-(π ^ 2 / s : ℝ) * ‖ξ‖ ^ 2 + 2 * π * .I * ⟪x - y, ξ⟫) =
      (mass (π ^ 2 / s) * exp (-s * ‖x - y‖ ^ 2) : ℝ) := by
    rw [GaussianFourier.integral_cexp_neg_mul_sq_norm_add (by exact hb), mass_eq_rpow hb,
      Complex.ofReal_mul, Complex.ofReal_cpow (by positivity), Complex.ofReal_exp]
    --> ⊢ (↑π / ↑(π ^ 2 / s)) ^ (↑(Module.finrank ℝ Space) / 2) * Complex.exp ((2 * ↑π * Complex.I) ^ 2 * ↑‖x - y‖ ^ 2 / (4 * ↑(π ^ 2 / s))) = ↑(π / (π ^ 2 / s)) ^ ↑(3 / 2) * Complex.exp ↑(-s * ‖x - y‖ ^ 2)
    congr 2 <;> norm_num [mul_pow]
    --> ⊢ -(4 * ↑π ^ 2 * ↑‖x - y‖ ^ 2) / (4 * (↑π ^ 2 / ↑s)) = -(↑s * ↑‖x - y‖ ^ 2)
    field
  refine (HasIntegral.const_mul ⟨hi.re, (integral_re hi).trans (congrArg Complex.re heq)⟩
    (mass s)).congr (fun ξ => ?_) ?_
  --> ξ : Space
  --> ⊢ … = mass s * RCLike.re (Complex.exp (-↑(π ^ 2 / s) * ↑‖ξ‖ ^ 2 + 2 * ↑π * Complex.I * ↑⟪x - y, ξ⟫))
  · have : 1 / (4 * s) * ‖(2 * π) • ξ‖ ^ 2 = π ^ 2 / s * ‖ξ‖ ^ 2 := by
      rw [norm_smul, norm_of_nonneg two_pi_pos.le]
      --> ⊢ 1 / (4 * s) * (2 * π * ‖ξ‖) ^ 2 = π ^ 2 / s * ‖ξ‖ ^ 2
      field
    simp only [neg_mul, this]
    --> ⊢ mass s * rexp (-(π ^ 2 / s * ‖ξ‖ ^ 2)) * cos (2 * π * ⟪x - y, ξ⟫) = mass s * RCLike.re (Complex.exp (-(↑(π ^ 2 / s) * ↑‖ξ‖ ^ 2) + 2 * ↑π * Complex.I * ↑⟪x - y, ξ⟫))
    simp [Complex.exp_re, ← Complex.ofReal_pow, mul_assoc]
  --> ⊢ (fun x y => rexp (-s * ‖x - y‖ ^ 2)) x y = mass s * (↑(mass (π ^ 2 / s) * rexp (-s * ‖x - y‖ ^ 2))).re
  · rw [Complex.ofReal_re, ← mul_assoc, mass_mul_mass hs hb, mul_div_cancel₀ _ hs.ne',
      sqrt_sq pi_pos.le]
    --> ⊢ (fun x y => rexp (-s * ‖x - y‖ ^ 2)) x y = π ^ 3 / (π ^ 2 * π) * rexp (-s * ‖x - y‖ ^ 2)
    field

/-- The exponents of a Gaussian in the three sides of the triangle `0`, `x`, `y`. -/
structure Shape where
  /-- The coefficient of `‖x‖²`. -/
  a : ℝ
  /-- The coefficient of `‖y‖²`. -/
  b : ℝ
  /-- The coefficient of `‖x - y‖²`. -/
  c : ℝ

namespace Shape

variable (S T : Shape)

instance : Add Shape := ⟨fun S T => ⟨S.a + T.a, S.b + T.b, S.c + T.c⟩⟩

theorem add_def : S + T = ⟨S.a + T.a, S.b + T.b, S.c + T.c⟩ := rfl

/-- The Gaussian with these exponents. -/
noncomputable def gauss (x y : Space) : ℝ :=
  exp (-(S.a * ‖x‖ ^ 2 + S.b * ‖y‖ ^ 2 + S.c * ‖x - y‖ ^ 2))

theorem gauss_add (x y : Space) : (S + T).gauss x y = S.gauss x y * T.gauss x y := by
  simp only [gauss, add_def, ← exp_add]
  --> ⊢ rexp (-((S.a + T.a) * ‖x‖ ^ 2 + (S.b + T.b) * ‖y‖ ^ 2 + (S.c + T.c) * ‖x - y‖ ^ 2)) = rexp (-(S.a * ‖x‖ ^ 2 + S.b * ‖y‖ ^ 2 + S.c * ‖x - y‖ ^ 2) + -(T.a * ‖x‖ ^ 2 + T.b * ‖y‖ ^ 2 + T.c * ‖x - y‖ ^ 2))
  ring_nf

/-- The determinant of the quadratic form. -/
def det : ℝ := S.a * (S.b + S.c) + S.b * S.c

/-- The Gaussian decays in both points. -/
def IsKernel : Prop := 0 < S.a + S.c ∧ 0 < S.det

/-- The Gaussian decays in the first point, and does not depend on the second. -/
def IsOrbital : Prop := 0 < S.a ∧ S.b = 0 ∧ S.c = 0

/-- What kernels and orbitals have in common. -/
def IsProper : Prop := 0 < S.a + S.b ∧ 0 < S.a + S.c ∧ 0 ≤ S.det

variable {S T}

theorem IsOrbital.isProper (h : S.IsOrbital) : S.IsProper := by simp [IsProper, det, h.1, h.2]

/-- Kernels are proper. -/
theorem IsKernel.isProper (h : S.IsKernel) : S.IsProper := by
  have hd := h.2
  --> hd : 0 < S.det
  rw [det] at hd
  --> hd : 0 < S.a * (S.b + S.c) + S.b * S.c
  exact ⟨pos_of_mul_pos_left (by linear_combination hd + sq_nonneg S.a) h.1.le, h.1, hd.le⟩

theorem IsKernel.pos (h : S.IsKernel) : 0 < S.b + S.c := by
  have hd := h.2
  --> hd : 0 < S.det
  rw [det] at hd
  --> hd : 0 < S.a * (S.b + S.c) + S.b * S.c
  exact pos_of_mul_pos_left (by linear_combination hd + sq_nonneg S.c) h.1.le

/-- The product of a proper Gaussian with a kernel is a kernel. -/
theorem IsProper.add : S.IsProper → T.IsKernel → (S + T).IsKernel
  | ⟨_, hS, hdS⟩, ⟨hT, hdT⟩ => by
    --> ⊢ (S + T).IsKernel
    have : (S + T).det = (S.a + S.c + (T.a + T.c)) * (S.det / (S.a + S.c) + T.det / (T.a + T.c)) +
        (S.a * T.c - S.c * T.a) ^ 2 / ((S.a + S.c) * (T.a + T.c)) := by
      simp only [det, add_def]
      --> ⊢ (S.a + T.a) * (S.b + T.b + (S.c + T.c)) + (S.b + T.b) * (S.c + T.c) = (S.a + S.c + (T.a + T.c)) * ((S.a * (S.b + S.c) + S.b * S.c) / (S.a + S.c) + (T.a * (T.b + T.c) + T.b * T.c) / (T.a + T.c)) + …
      field
    exact ⟨by rw [add_def]; linarith, by rw [this]; /-> ⊢ 0 < (S.a + S.c + (T.a + T.c)) * (S.det / (S.a + S.c) + T.det / (T.a + T.c)) + (S.a * T.c - S.c * T.a) ^ 2 / ((S.a + S.c) * (T.a + T.c)) -/ positivity⟩

/-- A Gaussian kernel decays in each of its points. -/
theorem IsKernel.decays (h : S.IsKernel) : Decays₂ S.gauss := by
  have hs := add_pos h.1 h.pos
  --> hs : 0 < S.a + S.c + (S.b + S.c)
  have hε := dominated_exp (div_pos h.2 hs)
  --> hε : Dominated decay fun x => rexp (-(S.det / (S.a + S.c + (S.b + S.c))) * ‖x‖ ^ 2)
  refine ⟨by unfold gauss; /-> ⊢ Continuous fun p => rexp (-(S.a * ‖p.1‖ ^ 2 + S.b * ‖p.2‖ ^ 2 + S.c * ‖p.1 - p.2‖ ^ 2)) -/ fun_prop,
    ((hε.comp Prod.fst).mul (hε.comp Prod.snd)).2.imp
      fun C hC => ⟨hC.1, fun ⟨x, y⟩ => le_trans ?_ (hC.2 (x, y))⟩⟩
  --> C : ℝ
  --> hC : 0 ≤ C ∧ ∀ (a : Space × Space), |rexp (-(S.det / (S.a + S.c + (S.b + S.c))) * ‖a.1‖ ^ 2) * rexp (-(S.det / (S.a + S.c + (S.b + S.c))) * ‖a.2‖ ^ 2)| ≤ C * (decay a.1 * decay a.2)
  --> x✝ : Space × Space;  x y : Space
  --> ⊢ |S.gauss (x, y).1 (x, y).2| ≤ |rexp (-(S.det / (S.a + S.c + (S.b + S.c))) * ‖(x, y).1‖ ^ 2) * rexp (-(S.det / (S.a + S.c + (S.b + S.c))) * ‖(x, y).2‖ ^ 2)|
  simp only [gauss, ← exp_add, abs_exp, exp_le_exp]
  --> ⊢ -(S.a * ‖x‖ ^ 2 + S.b * ‖y‖ ^ 2 + S.c * ‖x - y‖ ^ 2) ≤ … * ‖x‖ ^ 2 + … * ‖y‖ ^ 2
  rw [← mul_add, neg_mul, neg_le_neg_iff, div_mul_eq_mul_div, div_le_iff₀ hs, det]
  --> ⊢ (S.a * (S.b + S.c) + S.b * S.c) * (‖x‖ ^ 2 + ‖y‖ ^ 2) ≤ … * (S.a + S.c + (S.b + S.c))
  have := add_nonneg (sq_nonneg ‖(S.a + S.c) • x - S.c • y‖) (sq_nonneg ‖S.c • x - (S.b + S.c) • y‖)
  --> this : 0 ≤ ‖(S.a + S.c) • x - S.c • y‖ ^ 2 + ‖S.c • x - (S.b + S.c) • y‖ ^ 2
  simp only [norm_sub_sq_real, norm_smul, mul_pow, norm_eq_abs, sq_abs, real_inner_smul_left,
    real_inner_smul_right] at this ⊢
  --> this : 0 ≤ (S.a + S.c) ^ 2 * ‖x‖ ^ 2 - 2 * (S.c * ((S.a + S.c) * ⟪x, y⟫)) + S.c ^ 2 * ‖y‖ ^ 2 + (S.c ^ 2 * ‖x‖ ^ 2 - 2 * ((S.b + S.c) * (S.c * ⟪x, y⟫)) + (S.b + S.c) ^ 2 * ‖y‖ ^ 2)
  --> ⊢ … ≤ (S.a * ‖x‖ ^ 2 + S.b * ‖y‖ ^ 2 + S.c * (‖x‖ ^ 2 - 2 * ⟪x, y⟫ + ‖y‖ ^ 2)) * (S.a + S.c + (S.b + S.c))
  linear_combination this

end Shape

/-- A correlated Gaussian with a weight. -/
structure Gaussian extends Shape where
  /-- The value at the origin. -/
  weight : ℝ

namespace Gaussian

/-- The value at the triangle `0`, `x`, `y`. -/
noncomputable def eval (g : Gaussian) (x y : Space) : ℝ := g.weight * g.gauss x y

@[fun_prop] theorem continuous_eval (g : Gaussian) :
    Continuous fun p : Space × Space => g.eval p.1 p.2 := by
  unfold eval Shape.gauss
  --> ⊢ Continuous fun p => g.weight * rexp (-(g.a * ‖p.1‖ ^ 2 + g.b * ‖p.2‖ ^ 2 + g.c * ‖p.1 - p.2‖ ^ 2))
  fun_prop

theorem eval_zero (g : Gaussian) (x : Space) :
    g.eval x 0 = g.weight * exp (-(g.a + g.c) * ‖x‖ ^ 2) := by
  simp [eval, Shape.gauss, add_mul]

/-- Multiplication by a constant. -/
def scale (k : ℝ) (g : Gaussian) : Gaussian := { g with weight := k * g.weight }

theorem eval_scale (k : ℝ) (g : Gaussian) (x y : Space) : (g.scale k).eval x y = k * g.eval x y :=
  mul_assoc ..

/-- Exchange of the two points. -/
def transpose (g : Gaussian) : Gaussian := { g with a := g.b, b := g.a }

theorem eval_transpose (g : Gaussian) (x y : Space) : g.transpose.eval x y = g.eval y x := by
  simp only [eval, transpose, Shape.gauss, norm_sub_rev x, add_comm (g.b * _)]

end Gaussian

/-- The triangle `S`, times the integral over the centre of a star whose arms `u`, `v`, `w` reach
`x`, `y`, `0`. -/
noncomputable def star (u v w : ℝ) (S : Shape) : Gaussian :=
  ⟨⟨S.a + u * w / (u + v + w), S.b + v * w / (u + v + w), S.c + u * v / (u + v + w)⟩,
    mass (u + v + w)⟩

/-- **The star-triangle relation.** The exponents behave like conductances, and the integral over
the centre removes a node of the network. -/
theorem hasIntegral_star {u v w : ℝ} (h : 0 < u + v + w) (S : Shape) (x y : Space) :
    HasIntegral (fun R => S.gauss x y * exp (-(u * ‖x - R‖ ^ 2 + v * ‖y - R‖ ^ 2 + w * ‖R‖ ^ 2)))
      ((star u v w S).eval x y) := by
  refine (((hasIntegral_exp h).comp_sub_right ((u + v + w)⁻¹ • (u • x + v • y))).const_mul
    ((star u v w S).gauss x y)).congr (fun R => ?_) (mul_comm ..)
  --> R : Space
  --> ⊢ … = (star u v w S).gauss x y * rexp (-(u + v + w) * ‖R - (u + v + w)⁻¹ • (u • x + v • y)‖ ^ 2)
  simp only [Shape.gauss, star, ← exp_add, exp_eq_exp, norm_sub_sq_real, norm_add_sq_real,
    norm_smul, mul_pow, norm_eq_abs, sq_abs, real_inner_smul_left, real_inner_smul_right,
    inner_add_right, real_inner_comm R]
  field

namespace Shape

variable (S T : Shape)

/-- The pointwise product. -/
def product : Gaussian := ⟨S + T, 1⟩

/-- `S x z * T y x`, integrated over the position of the origin. -/
noncomputable def chain : Gaussian := star (S.a + T.b) T.a S.b ⟨S.c, 0, T.c⟩

/-- `S R x * T R y`, integrated over `R`. -/
noncomputable def compose : Gaussian := star S.c T.c (S.a + T.a) ⟨S.b, T.b, 0⟩

/-- `compose`, integrated over the position of the origin. -/
noncomputable def average : Gaussian :=
  (star (S.compose T).a 0 (S.compose T).b ⟨(S.compose T).c, 0, 0⟩).scale (S.compose T).weight

variable {S T}

/-- The Gaussian integral that `chain` evaluates. -/
theorem hasIntegral_chain (hS : S.IsProper) (hT : T.IsProper) (x y z : Space) :
    HasIntegral (fun R => S.gauss (x - R) (z - R) * T.gauss (y - R) (x - R))
      ((S.chain T).eval (x - z) (y - z)) := by
  refine ((hasIntegral_star (by linarith [hS.1, hT.1]) ..).comp_sub_right z).congr (fun R => ?_) rfl
  --> R : Space
  --> ⊢ … = { a := S.c, b := 0, c := T.c }.gauss (x - z) (y - z) * rexp (-((S.a + T.b) * ‖x - z - (R - z)‖ ^ 2 + T.a * ‖y - z - (R - z)‖ ^ 2 + S.b * ‖R - z‖ ^ 2))
  simp only [gauss, ← exp_add, exp_eq_exp, sub_sub_sub_cancel_right, norm_sub_rev R,
    norm_sub_rev y x]
  --> ⊢ -(S.a * ‖x - R‖ ^ 2 + S.b * ‖z - R‖ ^ 2 + S.c * ‖x - z‖ ^ 2) + -(T.a * ‖y - R‖ ^ 2 + T.b * ‖x - R‖ ^ 2 + T.c * ‖x - y‖ ^ 2) = -(S.c * ‖x - z‖ ^ 2 + 0 * ‖y - z‖ ^ 2 + T.c * ‖x - y‖ ^ 2) + -((S.a + T.b) * ‖x - R‖ ^ 2 + T.a * ‖y - R‖ ^ 2 + S.b * ‖z - R‖ ^ 2)
  ring

/-- The Gaussian integral that `compose` evaluates. -/
theorem hasIntegral_compose (hS : S.IsProper) (hT : T.IsProper) (x y : Space) :
    HasIntegral (fun R => S.gauss R x * T.gauss R y) ((S.compose T).eval x y) := by
  refine (hasIntegral_star (by linarith [hS.2.1, hT.2.1]) ..).congr (fun R => ?_) rfl
  --> R : Space
  --> ⊢ S.gauss R x * T.gauss R y = { a := S.b, b := T.b, c := 0 }.gauss x y * rexp (-(S.c * ‖x - R‖ ^ 2 + T.c * ‖y - R‖ ^ 2 + (S.a + T.a) * ‖R‖ ^ 2))
  simp only [gauss, ← exp_add, exp_eq_exp, norm_sub_rev R]
  --> ⊢ -(S.a * ‖R‖ ^ 2 + S.b * ‖x‖ ^ 2 + S.c * ‖x - R‖ ^ 2) + -(T.a * ‖R‖ ^ 2 + T.b * ‖y‖ ^ 2 + T.c * ‖y - R‖ ^ 2) = -(S.b * ‖x‖ ^ 2 + T.b * ‖y‖ ^ 2 + 0 * ‖x - y‖ ^ 2) + -…
  ring

/-- The Gaussian integral that `average` evaluates. -/
theorem hasIntegral_average (hS : S.IsProper) (hT : T.IsKernel) (x z : Space) :
    HasIntegral (fun R => (S.compose T).eval (x - R) (z - R)) ((S.average T).eval (x - z) 0) := by
  have hs : 0 < S.c + T.c + (S.a + T.a) := by linarith [hS.2.1, hT.1]
  rw [average, Gaussian.eval_scale]
  --> ⊢ HasIntegral … ((S.compose T).weight * (star (S.compose T).a 0 (S.compose T).b { a := (S.compose T).c, b := 0, c := 0 }).eval (x - z) 0)
  refine (((hasIntegral_star ((div_pos (hS.add hT).2 hs).trans_eq ?_) ..).comp_sub_right
    z).const_mul _).congr
    (fun R => congrArg ((S.compose T).weight * ·) ?_) rfl
  --> ⊢ (S + T).det / (S.c + T.c + (S.a + T.a)) = (S.compose T).a + 0 + (S.compose T).b
  · simp only [compose, star, det, add_def]
    --> ⊢ ((S.a + T.a) * (S.b + T.b + (S.c + T.c)) + (S.b + T.b) * (S.c + T.c)) / (S.c + T.c + (S.a + T.a)) = S.b + S.c * (S.a + T.a) / (S.c + T.c + (S.a + T.a)) + 0 + (T.b + T.c * (S.a + T.a) / (S.c + T.c + (S.a + T.a)))
    field
  --> R : Space
  --> ⊢ (S.compose T).gauss (x - R) (z - R) = ….gauss (x - z) 0 * rexp (-((S.compose T).a * ‖x - z - (R - z)‖ ^ 2 + 0 * ‖0 - (R - z)‖ ^ 2 + (S.compose T).b * ‖R - z‖ ^ 2))
  · simp only [gauss, ← exp_add, exp_eq_exp, sub_sub_sub_cancel_right, norm_sub_rev R]
    --> ⊢ -((S.compose T).a * ‖x - R‖ ^ 2 + (S.compose T).b * ‖z - R‖ ^ 2 + (S.compose T).c * ‖x - z‖ ^ 2) = -((S.compose T).c * ‖x - z‖ ^ 2 + 0 * ‖0‖ ^ 2 + 0 * ‖x - z - 0‖ ^ 2) + -((S.compose T).a * ‖x - R‖ ^ 2 + 0 * ‖0 - (R - z)‖ ^ 2 + (S.compose T).b * ‖z - R‖ ^ 2)
    ring

/-- The integral over both points. -/
theorem IsKernel.hasIntegral (h : S.IsKernel) :
    HasIntegral (fun p : Space × Space => S.gauss p.1 p.2) (π ^ 3 / (S.det * √S.det)) := by
  have hi := h.decays.integrable (integrable_decay.mul_prod integrable_decay)
  --> hi : Integrable (fun p => S.gauss p.1 p.2) volume
  have hs : 0 < S.c + 0 + S.b := by linarith [h.pos]
  have hd := div_pos h.2 hs
  --> hd : 0 < S.det / (S.c + 0 + S.b)
  refine ⟨hi,
    (integral_prod _ hi).trans (((hasIntegral_exp hd).const_mul (mass (S.c + 0 + S.b))).congr
      (fun x => ((hasIntegral_star hs ⟨S.a, 0, 0⟩ x 0).congr (fun y => ?_) ?_).2)
      (by rw [mass_mul_mass hs hd, mul_div_cancel₀ _ hs.ne'])).2⟩
  --> x y : Space
  --> ⊢ S.gauss (x, y).1 (x, y).2 = { a := S.a, b := 0, c := 0 }.gauss x 0 * rexp (-(S.c * ‖x - y‖ ^ 2 + 0 * ‖0 - y‖ ^ 2 + S.b * ‖y‖ ^ 2))
  · simp only [gauss, ← exp_add, exp_eq_exp]
    --> ⊢ -(S.a * ‖x‖ ^ 2 + S.b * ‖y‖ ^ 2 + S.c * ‖x - y‖ ^ 2) = -(S.a * ‖x‖ ^ 2 + 0 * ‖0‖ ^ 2 + 0 * ‖x - 0‖ ^ 2) + -…
    ring
  --> x : Space
  --> ⊢ mass (S.c + 0 + S.b) * rexp (-(S.det / (S.c + 0 + S.b)) * ‖x‖ ^ 2) = (star S.c 0 S.b { a := S.a, b := 0, c := 0 }).eval x 0
  · simp only [Gaussian.eval_zero, star, det]
    --> ⊢ mass (S.c + 0 + S.b) * rexp (-((S.a * (S.b + S.c) + S.b * S.c) / (S.c + 0 + S.b)) * ‖x‖ ^ 2) = mass (S.c + 0 + S.b) * rexp (-(S.a + S.c * S.b / (S.c + 0 + S.b) + (0 + S.c * 0 / (S.c + 0 + S.b))) * ‖x‖ ^ 2)
    congr 4
    --> ⊢ (S.a * (S.b + S.c) + S.b * S.c) / (S.c + 0 + S.b) = S.a + S.c * S.b / (S.c + 0 + S.b) + (0 + S.c * 0 / (S.c + 0 + S.b))
    field

end Shape

end Jellium.DressedPauli

end Jellium.Lower.DressedPauli.Gaussian

section Jellium.Lower.DressedPauli.Squares

/-!
# Three kinds of square

* `Dressing.isNonneg`: add an electron to the orbital `b x + ∑ j, t x (X j)`, which is dressed by
  all the electrons, and remove one from the same orbital plus `d x`. Each norm contains a
  three-body term, but in their sum it cancels. This is what makes correlations cost kinetic energy.
* `isNonneg_pairSquare`: given an electron at `z`, the density matrix of the others is nonnegative.
* `isNonneg_conditionalPauli`: it also obeys the Pauli principle.

The last two bound any assisted hopping by a Hilbert-Schmidt norm (`isNonneg_remainder`).
-/

open MeasureTheory Function Finset Filter

namespace Jellium.DressedPauli

open OneBody

variable {N up : ℕ} {ψ : Config N → ℝ} {ρ : ℝ}

/-! ### The dressed orbital -/

/-- An orbital `b x + ∑ j, t x (X j)` that should be full when the electrons are at `X`, and an
orbital `d` such that the sum of the two should be empty. -/
structure Dressing where
  /-- The orbital in the absence of electrons. -/
  b : Space → ℝ
  /-- The empty orbital minus the full one. -/
  d : Space → ℝ
  /-- `t x z` is the change of the orbital at `x` due to an electron at `z`. -/
  t : Space → Space → ℝ
  b_decays : Dominated decay b
  d_decays : Dominated decay d
  t_decays : Decays₂ t

/-- The kernel `Zᵀ Z'`. -/
noncomputable def overlap (Z Z' : Space → Space → ℝ) (x y : Space) : ℝ := ∫ R, Z R x * Z' R y

theorem Decays₂.overlap {Z : Space → Space → ℝ} (hZ : Decays₂ Z) :
    Dominated (decay ·.1) ↿(overlap Z Z) :=
  ((hZ.comp fun p : (Space × Space) × Space => (p.2, p.1.1)).right.mul
    (hZ.comp fun p : (Space × Space) × Space => (p.2, p.1.2)).left).integral (c := Prod.fst)

theorem Decays₂.column {Z : Space → Space → ℝ} (hZ : Decays₂ Z) (z : Space) :
    Dominated decay (Z · z) :=
  (hZ.comp (·, z)).left

theorem Dominated.hasIntegral_mul {f g : Space → ℝ} (hf : Dominated decay f)
    (hg : Dominated decay g) : HasIntegral (fun x => f x * g x) (∫ x, f x * g x) :=
  .of_integrable ((hf.mul hg).left.integrable integrable_decay)

namespace Dressing

variable (D : Dressing)

/-- The one-body kernel that is linear in `b`. -/
def cross (x y : Space) : ℝ := D.b x * (D.d y - D.t y x)

/-- The one-body kernel that does not contain `b`. -/
def self (x y : Space) : ℝ := D.d x * D.d y - D.t x y * D.t y x

/-- The assisted hopping. Its second term is the exchange of the added electron with one of those
that dress its orbital. -/
def hopping (x y z : Space) : ℝ := D.t x z * (D.d y - D.t y x)

/-- The external potential that is linear in `b`. -/
noncomputable def potential (z : Space) : ℝ := ∫ x, D.b x * D.t x z

theorem difference_decays : Dominated (decay ·.2) fun p : Space × Space => D.d p.2 - D.t p.2 p.1 :=
  (D.d_decays.comp Prod.snd).sub (D.t_decays.comp Prod.swap).left

theorem cross_decays : Decays₂ D.cross := (D.b_decays.comp Prod.fst).mul D.difference_decays

theorem self_decays : Dominated (decay ·.1) ↿D.self :=
  ((D.d_decays.comp Prod.fst).mul (D.d_decays.comp Prod.snd)).left.sub
    (D.t_decays.left.mul (D.t_decays.comp Prod.swap).left).left

theorem hopping_decays : Dominated (decay ·.1) ↿D.hopping :=
  ((D.t_decays.comp fun p : Space × Space × Space => (p.1, p.2.2)).left.mul
    (D.difference_decays.comp fun p : Space × Space × Space => (p.1, p.2.1))).left

theorem potential_decays : Dominated decay D.potential :=
  (((D.b_decays.comp Prod.snd).mul (D.t_decays.comp Prod.swap).right).mono
    fun _ => (mul_comm ..).le).integral (c := id)

/-- The terms of the inequality centred at `R` that are linear in `b`. -/
noncomputable def linear (ψ : Config N → ℝ) (R : Space) : ℝ :=
  4 * external ψ (fun z => D.potential (z - R)) + 2 * oneBody ψ fun x y => D.cross (x - R) (y - R)

/-- The terms of the inequality centred at `R` that do not contain `b`. -/
noncomputable def rest (ψ : Config N → ℝ) (R : Space) : ℝ :=
  2 * external ψ (fun z => overlap D.t D.t (z - R) (z - R)) +
    2 * pair ψ (fun x z => overlap D.t D.t (x - R) (z - R)) +
    oneBody ψ (fun x y => D.self (x - R) (y - R)) +
    2 * assistedHop ψ fun x y z => D.hopping (x - R) (y - R) (z - R)

/-- The dressed orbital, centred at `R`, with `b` multiplied by `s`. -/
def orbital (s : ℝ) (R : Space) (X : Config N) (x : Space) : ℝ :=
  s * D.b (x - R) + ∑ j, D.t (x - R) (X j - R)

@[fun_prop] theorem continuous_orbital (s : ℝ) (R : Space) :
    Continuous fun p : Config N × Space => D.orbital s R p.1 p.2 := by
  have := D.b_decays.1
  --> this : Continuous D.b
  have : Continuous ↿D.t := D.t_decays.1
  unfold orbital
  --> ⊢ Continuous fun p => s * D.b (p.2 - R) + ∑ j, D.t (p.2 - R) (p.1 j - R)
  fun_prop

variable (hψ : IsState N up ψ) (s : ℝ) (R : Space)
include hψ

/-- Adding an electron to the dressed orbital. -/
theorem sum_hop_orbital_le :
    ∑ i, hop ψ i (fun X y => D.orbital s R X y * D.orbital s R (update X i y) (X i)) ≤
      2 * (s ^ 2 * (∫ x, D.b x * D.b x) + 2 * s * external ψ (fun z => D.potential (z - R)) +
        external ψ (fun z => overlap D.t D.t (z - R) (z - R)) +
        pair ψ fun x z => overlap D.t D.t (x - R) (z - R)) := by
  have := D.potential_decays.1
  --> this : Continuous D.potential
  have := D.t_decays.overlap.1
  --> this : Continuous ↿(overlap D.t D.t)
  have hb := D.b_decays
  --> hb : Dominated decay D.b
  have ht := D.t_decays.column
  -- The squared norm of the orbital is a constant, an external potential and a pair potential.
  --> ht : ∀ (z : Space), Dominated decay fun x => D.t x z
  have hnorm (X : Config N) : HasIntegral (fun y => D.orbital s R X y ^ 2)
      (s ^ 2 * (∫ x, D.b x * D.b x) + 2 * s * ∑ j, D.potential (X j - R) +
        ∑ i, ∑ j, overlap D.t D.t (X i - R) (X j - R)) :=
    (((((hb.hasIntegral_mul hb).const_mul _).add
      (.const_mul (.sum fun j _ => hb.hasIntegral_mul (ht _)) _)).add
      (.sum fun i _ => .sum fun j _ => (ht _).hasIntegral_mul (ht _))).comp_sub_right R).congr
      (fun y => by rw [orbital, ← sum_mul_sum, ← mul_sum]; ring) rfl
  refine (sum_hop_le hψ univ _ hnorm fun i _ j _ X y =>
    congrArg _ (Equiv.sum_comp (.swap i j) fun k => D.t (y - R) (X k - R))).trans_eq (congrArg _ ?_)
  --> ⊢ (mean ψ fun X => … + 2 * s * ∑ j, D.potential (X j - R) + ∑ i, ∑ j, overlap D.t D.t (X i - R) (X j - R)) = (((s ^ 2 * ∫ (x : Space), D.b x * D.b x) + …) + …) + …
  refine ((((((HasIntegral.of_ne_zero hψ.2.2.2 one_ne_zero).const_mul
    (s ^ 2 * ∫ x, D.b x * D.b x)).add
    ((hasIntegral_external hψ fun z => D.potential (z - R)).const_mul (2 * s))).add
    (hasIntegral_external hψ fun z => overlap D.t D.t (z - R) (z - R))).add
    (hasIntegral_pair hψ fun x z => overlap D.t D.t (x - R) (z - R))).congr
    (fun X => ?_) (by rw [mul_one])).2
  --> X : Fin N → Space
  --> ⊢ (fun X => …) X * ψ X ^ 2 = … * ψ X ^ 2 + 2 * s * ((∑ i, D.potential (X i - R)) * ψ X ^ 2) + (∑ i, overlap D.t D.t (X i - R) (X i - R)) * ψ X ^ 2 + (∑ i, ∑ j ∈ univ.erase i, overlap D.t D.t (X i - R) (X j - R)) * ψ X ^ 2
  simp only [sum_erase_eq_sub (mem_univ _), sum_sub_distrib]
  --> ⊢ (… + …) * ψ X ^ 2 = … + 2 * s * ((∑ j, D.potential (X j - R)) * ψ X ^ 2) + … + (∑ x, ∑ j, overlap D.t D.t (X x - R) (X j - R) - ∑ i, overlap D.t D.t (X i - R) (X i - R)) * ψ X ^ 2
  ring

/-- Removing an electron from the dressed orbital plus `d`. The three-body term is the same as in
`sum_hop_orbital_le`. -/
theorem le_sum_hop_orbital :
    0 ≤ ∑ i, hop ψ i (fun X y => D.orbital s R X y * D.orbital s R (update X i y) (X i)) +
      2 * s * oneBody ψ (fun x y => D.cross (x - R) (y - R)) +
      oneBody ψ (fun x y => D.self (x - R) (y - R)) +
      2 * assistedHop ψ fun x y z => D.hopping (x - R) (y - R) (z - R) := by
  have := D.d_decays.1
  --> this : Continuous D.d
  have : Continuous ↿D.t := D.t_decays.1
  have : Continuous ↿D.cross := D.cross_decays.1
  have := D.self_decays.1
  --> this : Continuous ↿D.self
  have := D.hopping_decays.1
  -- These terms expand a square for each electron, whose orbital only the others dress.
  --> this : Continuous ↿D.hopping
  let A (i) (X : Config N) := D.orbital s R X (X i) - D.t (X i - R) (X i - R) + D.d (X i - R)
  have hA (i) : Continuous (A i) := by fun_prop
  have hsum := ((((HasIntegral.sum fun i (_ : i ∈ univ) =>
    hasIntegral_hop hψ i fun X y => D.orbital s R X y * D.orbital s R (update X i y) (X i)).add
    (((hasIntegral_oneBody hψ fun x y => D.cross (x - R) (y - R)).add
      (hasIntegral_oneBody hψ fun x y => D.cross (y - R) (x - R))).const_mul s)).add
    (hasIntegral_oneBody hψ fun x y => D.self (x - R) (y - R))).add
    ((hasIntegral_assistedHop hψ fun x y z => D.hopping (x - R) (y - R) (z - R)).add
      (hasIntegral_assistedHop hψ fun x y z => D.hopping (y - R) (x - R) (z - R)))).unique
    (.sum fun i (_ : i ∈ univ) => hasIntegral_hop hψ i fun X y => A i X * A i (update X i y))
    fun ⟨X, y⟩ => by
      --> x✝ : Config N × Space;  X : Config N;  y : Space  ⊢ (long)
      simp only [← sum_add_distrib, mul_sum]
      refine sum_congr rfl fun i hi => ?_
      --> i : Fin N;  hi : i ∈ univ  ⊢ (long)
      have (x : Space) : ∑ j ∈ univ.erase i, D.t x (update X i y j - R) =
          ∑ j ∈ univ.erase i, D.t x (X j - R) :=
        sum_congr rfl fun j hj => by rw [update_of_ne (ne_of_mem_erase hj)]
      simp only [A, orbital, cross, self, hopping, ← add_sum_erase _ _ hi, update_self, this,
        ← sum_mul]
      ring
  --> hsum : ((∑ i, hop ψ i fun X y => D.orbital s R X y * D.orbital s R (update X i y) (X i)) + s * ((oneBody ψ fun x y => D.cross (x - R) (y - R)) + oneBody ψ fun x y => D.cross (y - R) (x - R)) + oneBody ψ fun x y => D.self (x - R) (y - R)) + ((assistedHop ψ fun x y z => D.hopping (x - R) (y - R) (z - R)) + assistedHop ψ fun x y z => D.hopping (y - R) (x - R) (z - R)) = ∑ i, hop ψ i fun X y => A i X * A i (update X i y)
  rw [oneBody_transpose hψ fun x y => D.cross (x - R) (y - R),
    assistedHop_transpose hψ fun x y z => D.hopping (x - R) (y - R) (z - R)] at hsum
  --> hsum : (… + s * (… + oneBody ψ fun x y => D.cross (x - R) (y - R)) + …) + (… + assistedHop ψ fun x y z => D.hopping (x - R) (y - R) (z - R)) = …
  linear_combination sum_nonneg (fun i (_ : i ∈ univ) => hop_mul_self_nonneg hψ i (A i)) - hsum

/-- **The dressed Pauli principle**, at one centre. The three-body terms of adding and of removing
an electron have cancelled. -/
theorem nonneg_at : 0 ≤ 2 * s ^ 2 * (∫ x, D.b x * D.b x) + s * D.linear ψ R + D.rest ψ R := by
  rw [linear, rest]
  --> ⊢ 0 ≤ … + s * ((4 * external ψ fun z => D.potential (z - R)) + 2 * oneBody ψ fun x y => D.cross (x - R) (y - R)) + ((((2 * external ψ fun z => overlap D.t D.t (z - R) (z - R)) + 2 * pair ψ fun x z => overlap D.t D.t (x - R) (z - R)) + oneBody ψ fun x y => D.self (x - R) (y - R)) + 2 * assistedHop ψ fun x y z => D.hopping (x - R) (y - R) (z - R))
  linear_combination D.sum_hop_orbital_le hψ s R + D.le_sum_hop_orbital hψ s R

omit hψ

/-- The number of electrons near the centre bounds the terms that are linear in `b`. -/
theorem exists_neg_linear_le :
    ∃ C, 0 ≤ C ∧
      ∀ {N up ψ}, IsState N up ψ → ∀ R, -D.linear ψ R ≤ C * external ψ fun x => decay (x - R) := by
  obtain ⟨hf, C, hC, hfC⟩ := D.potential_decays
  --> hf : Continuous D.potential;  C : ℝ;  hC : 0 ≤ C;  hfC : ∀ (a : Space), |D.potential a| ≤ C * decay a
  obtain ⟨hh, C', hC', hhC⟩ := D.cross_decays
  --> hh : Continuous fun p => D.cross p.1 p.2;  C' : ℝ;  hC' : 0 ≤ C'
  --> hhC : ∀ (a : Space × Space), |D.cross a.1 a.2| ≤ C' * (decay a.1 * decay a.2)
  refine ⟨4 * C + 2 * C' * ∫ x, decay x,
    by positivity [integral_nonneg (μ := volume) (f := decay) decay_nonneg], fun hψ R => ?_⟩
  --> N✝ up✝ : ℕ;  ψ✝ : (Fin N✝ → Space) → ℝ;  hψ : IsState N✝ up✝ ψ✝;  R : Space
  --> ⊢ -D.linear ψ✝ R ≤ (4 * C + 2 * C' * ∫ (x : Space), decay x) * external ψ✝ fun x => decay (x - R)
  rw [linear]
  --> ⊢ -((4 * external ψ✝ fun z => D.potential (z - R)) + 2 * oneBody ψ✝ fun x y => D.cross (x - R) (y - R)) ≤ …
  linear_combination 4 * neg_external_le hψ hf hfC R +
    2 * neg_oneBody_le hψ (h := D.cross) hh (fun x y => hhC (x, y)) R

/-- The constant term, per electron. -/
noncomputable def cost (ρ : ℝ) : ℝ :=
  2 / ρ * (∫ x, D.b x * D.b x) + 4 * (∫ z, D.potential z) + 2 * ∫ z, overlap D.t D.t z z

/-- **The dressed Pauli principle**, integrated over its centre. We keep `b` for centres in the
bulk, and drop it outside, which changes one-body terms only. -/
theorem isNonneg (ρ : ℝ) :
    IsNonneg ρ (D.cost ρ)
      (fun x y => 2 * (∫ R, D.cross (x - R) (y - R)) + ∫ R, D.self (x - R) (y - R))
      (fun x z => 2 * ∫ R, overlap D.t D.t (x - R) (z - R))
      fun x y z => 2 * ∫ R, D.hopping (x - R) (y - R) (z - R) := by
  have cont {h : Space → Space → ℝ} (hh : Dominated (decay ·.1) ↿h) :
      Continuous ↿fun x y => ∫ R, h (x - R) (y - R) :=
    Localised.continuous_integral Prod.fst
      (hh.comp fun p : (Space × Space) × Space => (p.1.1 - p.2, p.1.2 - p.2))
  have hcross := (cont (h := D.cross) D.cross_decays.left).const_mul 2
  --> hcross : Continuous fun x => 2 * (↿fun x y => ∫ (R : Space), D.cross (x - R) (y - R)) x
  refine ⟨fun B ε hε => ?_, hcross.add (cont D.self_decays), (cont D.t_decays.overlap).const_mul 2,
    (Localised.continuous_integral Prod.fst
      (D.hopping_decays.comp fun p : (Space × Space × Space) × Space =>
        (p.1.1 - p.2, p.1.2.1 - p.2, p.1.2.2 - p.2))).const_mul 2⟩
  --> B : Bulk ρ;  ε : ℝ;  hε : 0 < ε
  --> ⊢ ∀ᶠ (m : ℕ) in atTop, 0 ≤ ((↑(B.N m) * (D.cost ρ + ε) + oneBody (B.ψ m) fun x y => …) + pair (B.ψ m) fun x z => …) + assistedHop (B.ψ m) …
  obtain ⟨C, hC, hlinear⟩ := D.exists_neg_linear_le
  --> C : ℝ;  hC : 0 ≤ C
  --> hlinear : ∀ {N up : ℕ} {ψ : (Fin N → Space) → ℝ}, IsState N up ψ → ∀ (R : Space), -D.linear ψ R ≤ C * external ψ fun x => decay (x - R)
  filter_upwards [eventually_setIntegral_external_le B hC (half_pos hε),
    (B.tendsto_volume.const_mul (2 * ∫ x, D.b x * D.b x)).eventually_le_const
      (lt_add_of_pos_right _ (half_pos hε))] with m hout hvol
  --> m : ℕ
  --> hout : (C * ∫ (R : Space) in (B.Λ m)ᶜ, external (B.ψ m) fun x => decay (x - R)) ≤ ↑(B.N m) * (ε / 2)
  --> hvol : (2 * ∫ (x : Space), D.b x * D.b x) * (volume.real (B.Λ m) / ↑(B.N m)) ≤ (2 * ∫ (x : Space), D.b x * D.b x) * (1 / ρ) + ε / 2
  rw [mul_div, div_le_iff₀ (Nat.cast_pos.2 (B.card_pos m))] at hvol
  --> hvol : (2 * ∫ (x : Space), D.b x * D.b x) * volume.real (B.Λ m) ≤ (… + ε / 2) * ↑(B.N m)
  have hψ := B.isState m
  --> hψ : IsState (B.N m) (B.up m) (B.ψ m)
  have hΛ := B.measurableSet m
  -- We integrate over the centre `R` of the square.
  --> hΛ : MeasurableSet (B.Λ m)
  have hL : HasIntegral (D.linear (B.ψ m)) _ :=
    ((average_external hψ D.potential_decays).const_mul 4).add
      ((average_oneBody hψ D.cross D.cross_decays.left).const_mul 2)
  --> hL : HasIntegral (D.linear (B.ψ m)) (4 * (↑(B.N m) * ∫ (x : Space), D.potential x) + 2 * oneBody (B.ψ m) fun x y => ∫ (R : Space), D.cross (x - R) (y - R))
  have hQ : HasIntegral (D.rest (B.ψ m)) _ :=
    ((((average_external hψ (f := fun z => overlap D.t D.t z z)
      (D.t_decays.overlap.comp fun z => (z, z))).const_mul 2).add
      ((average_pair hψ _ D.t_decays.overlap).const_mul 2)).add
      (average_oneBody hψ _ D.self_decays)).add
      ((average_assistedHop hψ _ D.hopping_decays).const_mul 2)
  -- Outside the sample we leave out its constant term, with an error that is a surface effect.
  --> hQ : HasIntegral (D.rest (B.ψ m)) (((2 * (↑(B.N m) * ∫ (x : Space), overlap D.t D.t x x) + 2 * pair (B.ψ m) fun x z => ∫ (R : Space), overlap D.t D.t (x - R) (z - R)) + oneBody (B.ψ m) fun x y => ∫ (R : Space), D.self (x - R) (y - R)) + 2 * assistedHop (B.ψ m) fun x y z => ∫ (R : Space), D.hopping (x - R) (y - R) (z - R))
  have hin : HasIntegral _ _ := ⟨(integrableOn_const (B.volume_ne_top m)).integrable_indicator hΛ,
    integral_indicator_const (2 * ∫ x, D.b x * D.b x) hΛ⟩
  --> hin : HasIntegral ((B.Λ m).indicator fun x => 2 * ∫ (x : Space), D.b x * D.b x) (volume.real (B.Λ m) • (2 * ∫ (x : Space), D.b x * D.b x))
  have hfar : HasIntegral _ _ :=
    ⟨(average_external hψ dominated_decay).1.indicator hΛ.compl, integral_indicator hΛ.compl⟩
  --> hfar : HasIntegral ((B.Λ m)ᶜ.indicator fun R => external (B.ψ m) fun x => decay (x - R)) (∫ (x : Space) in (B.Λ m)ᶜ, external (B.ψ m) fun x_1 => decay (x_1 - x))
  have := (((hin.add hL).add hQ).add (hfar.const_mul C)).nonneg fun R => by
    --> R : Space
    --> ⊢ 0 ≤ (B.Λ m).indicator (fun x => 2 * ∫ (x : Space), D.b x * D.b x) R + D.linear (B.ψ m) R + D.rest (B.ψ m) R + C * (B.Λ m)ᶜ.indicator (fun R => external (B.ψ m) fun x => decay (x - R)) R
    by_cases hR : R ∈ B.Λ m
    --> hR : R ∈ B.Λ m
    · simpa [hR] using D.nonneg_at hψ 1 R
    --> hR : R ∉ B.Λ m
    · rw [Set.indicator_of_notMem hR, Set.indicator_of_mem (Set.mem_compl hR)]
      --> ⊢ 0 ≤ 0 + D.linear (B.ψ m) R + D.rest (B.ψ m) R + C * external (B.ψ m) fun x => decay (x - R)
      linear_combination D.nonneg_at hψ 0 R + hlinear hψ R
  rw [oneBody_add hψ (by exact hcross) (cont D.self_decays), oneBody_const_mul, pair_const_mul,
    assistedHop_const_mul, cost]
  --> ⊢ 0 ≤ (↑(B.N m) * ((((2 / ρ * ∫ (x : Space), D.b x * D.b x) + 4 * ∫ (z : Space), D.potential z) + 2 * ∫ (z : Space), overlap D.t D.t z z) + ε) + ((2 * oneBody (B.ψ m) fun x y => …) + oneBody (B.ψ m) fun x y => …) + 2 * pair (B.ψ m) fun x z => …) + 2 * assistedHop (B.ψ m) fun x y z => …
  linear_combination this + hout + hvol

end Dressing

variable {w : Space → ℝ} {Z : Space → Space → ℝ}

/-! ### Squares that are centred on an electron -/

/-- Expanding the squared norm of `w φ + Z φ`, with the origin at `z`. -/
theorem pairSquare_nonneg (hw : Continuous w) (hZ : Decays₂ Z) {φ : Space → ℝ} (hφ : Continuous φ)
    (hs : HasCompactSupport φ) (z : Space) :
    0 ≤ (∫ x, w (x - z) * w (x - z) * φ x ^ 2) +
      2 * (∫ x, ∫ y, w (x - z) * Z (x - z) (y - z) * (φ x * φ y)) +
      ∫ x, ∫ y, overlap Z Z (x - z) (y - z) * (φ x * φ y) := by
  have : Continuous ↿Z := hZ.1
  have := hZ.overlap.1
  --> this : Continuous ↿(overlap Z Z)
  have hint (K : Space → Space → ℝ) (hK : Continuous ↿K) :
      Integrable fun p : Space × Space => K p.1 p.2 * (φ p.1 * φ p.2) :=
    Continuous.integrable_of_hasCompactSupport (by fun_prop)
      (.mul_left (.intro (IsCompact.prod hs hs) fun p hp => of_not_not fun h =>
        hp ⟨subset_tsupport _ (left_ne_zero_of_mul h), subset_tsupport _ (right_ne_zero_of_mul h)⟩))
  have h1 : Integrable fun x => w (x - z) * w (x - z) * φ x ^ 2 :=
    Continuous.integrable_of_hasCompactSupport (by fun_prop) (hs.mono fun x hx h => by simp_all)
  have h2 := (hint (fun x y => w (x - z) * Z (x - z) (y - z)) (by fun_prop)).integral_prod_left
  --> h2 : Integrable (fun x => ∫ (y : Space), w ((x, y).1 - z) * Z ((x, y).1 - z) ((x, y).2 - z) * (φ (x, y).1 * φ (x, y).2)) volume
  have h3 := (Localised.hasIntegral (fun _ : Space × Space => 0)
    (((hZ.comp fun p : (Space × Space) × Space => (p.2, p.1.1 - z)).left.mul
      (hZ.comp fun p : (Space × Space) × Space => (p.2, p.1.2 - z)).left).left.mono (by simp))
    (w := fun p => φ p.1 * φ p.2)
    (by simpa using hint (fun _ _ => 1) continuous_const)).comp_sub_right z
  --> h3 : HasIntegral (fun x => ∫ (a : Space × Space), Z ((a, x - z).2, (a, x - z).1.1 - z).1 ((a, x - z).2, (a, x - z).1.1 - z).2 * Z ((a, x - z).2, (a, x - z).1.2 - z).1 ((a, x - z).2, (a, x - z).1.2 - z).2 * (φ a.1 * φ a.2)) (∫ (a : Space × Space), (∫ (R : Space), Z ((a, R).2, (a, R).1.1 - z).1 ((a, R).2, (a, R).1.1 - z).2 * Z ((a, R).2, (a, R).1.2 - z).1 ((a, R).2, (a, R).1.2 - z).2) * (φ a.1 * φ a.2))
  refine (((HasIntegral.of_integrable h1).add ((HasIntegral.of_integrable h2).const_mul 2)).add
    (h3.congr (g := fun x => (∫ y, Z (x - z) (y - z) * φ y) ^ 2) (fun x => ?_)
      (integral_prod _ (hint (fun x y => overlap Z Z (x - z) (y - z)) (by fun_prop))).symm)).nonneg
    fun x => ?_
  --> x : Space
  --> ⊢ (∫ (y : Space), Z (x - z) (y - z) * φ y) ^ 2 = ∫ (a : Space × Space), Z ((a, x - z).2, (a, x - z).1.1 - z).1 ((a, x - z).2, (a, x - z).1.1 - z).2 * Z ((a, x - z).2, (a, x - z).1.2 - z).1 ((a, x - z).2, (a, x - z).1.2 - z).2 * (φ a.1 * φ a.2)
  · simp only [sq, ← integral_prod_mul, mul_mul_mul_comm (Z _ _) (φ _), Measure.volume_eq_prod]
  --> x : Space
  --> ⊢ 0 ≤ (w (x - z) * w (x - z) * φ x ^ 2 + 2 * ∫ (y : Space), w ((x, y).1 - z) * Z ((x, y).1 - z) ((x, y).2 - z) * (φ (x, y).1 * φ (x, y).2)) + (∫ (y : Space), Z (x - z) (y - z) * φ y) ^ 2
  · simp only [mul_mul_mul_comm (w _) (Z _ _), integral_const_mul]
    --> ⊢ 0 ≤ w (x - z) * w (x - z) * φ x ^ 2 + 2 * (w (x - z) * φ x * ∫ (a : Space), Z (x - z) (a - z) * φ a) + …
    linear_combination sq_nonneg (w (x - z) * φ x + ∫ y, Z (x - z) (y - z) * φ y)

/-- **Pair positivity**: given an electron at `z`, the operator `(w + Z)ᵀ (w + Z)` centred there has
a nonnegative mean for each other electron. -/
theorem isNonneg_pairSquare (ρ : ℝ) (hw : Continuous w) (hZ : Decays₂ Z) :
    IsNonneg ρ 0 (fun _ _ => 0) (fun x z => w (x - z) * w (x - z))
      fun x y z => 2 * (w (x - z) * Z (x - z) (y - z)) + overlap Z Z (x - z) (y - z) := by
  have : Continuous ↿Z := hZ.1
  have := hZ.overlap.1
  --> this : Continuous ↿(overlap Z Z)
  refine .of_forall (by fun_prop) (by fun_prop) fun N up ψ hψ => ?_
  --> N up : ℕ;  ψ : (Fin N → Space) → ℝ;  hψ : IsState N up ψ
  --> ⊢ 0 ≤ (↑N * 0 + pair ψ fun x z => w (x - z) * w (x - z)) + assistedHop ψ …
  rw [assistedHop_add hψ (by fun_prop) (by fun_prop), assistedHop_const_mul, mul_zero, zero_add,
    ← add_assoc]
  --> ⊢ 0 ≤ ((pair ψ fun x z => w (x - z) * w (x - z)) + 2 * assistedHop ψ fun x y z => w (x - z) * Z (x - z) (y - z)) + assistedHop ψ fun x y z => overlap Z Z (x - z) (y - z)
  simp only [pair, assistedHop, mul_sum, ← sum_add_distrib]
  --> ⊢ 0 ≤ ∑ x, ∑ x_1 ∈ univ.erase x, (((mean ψ fun X => w (X x - X x_1) * w (X x - X x_1)) + 2 * hop ψ x fun X y => w (X x - X x_1) * Z (X x - X x_1) (y - X x_1)) + hop ψ x fun X y => overlap Z Z (X x - X x_1) (y - X x_1))
  refine sum_nonneg fun i _ => sum_nonneg fun j hj =>
    ((((hasIntegral_mean hψ fun X => w (X i - X j) * w (X i - X j)).slices i).add
      ((hasIntegral_hop_slices hψ i
        fun X y => w (X i - X j) * Z (X i - X j) (y - X j)).const_mul 2)).add
      (hasIntegral_hop_slices hψ i fun X y => overlap Z Z (X i - X j) (y - X j))).nonneg fun Y => ?_
  --> i : Fin N;  x✝ : i ∈ univ;  j : Fin N;  hj : j ∈ univ.erase i;  Y : Others i
  --> ⊢ 0 ≤ ((∫ (x : Space), w (place i Y x i - place i Y x j) * w (place i Y x i - place i Y x j) * ψ (place i Y x) ^ 2) + 2 * ∫ (x : Space) (y : Space), w (place i Y x i - place i Y x j) * Z (place i Y x i - place i Y x j) (y - place i Y x j) * (ψ (place i Y x) * ψ (place i Y y))) + ∫ (x : Space) (y : Space), overlap Z Z (place i Y x i - place i Y x j) (y - place i Y x j) * (ψ (place i Y x) * ψ (place i Y y))
  obtain ⟨X, hX⟩ := exists_place_eq_update i Y
  --> X : Fin N → Space;  hX : place i Y = update X i
  simp only [hX, update_self, update_of_ne (ne_of_mem_erase hj)]
  --> ⊢ 0 ≤ ((∫ (x : Space), w (x - X j) * w (x - X j) * ψ (update X i x) ^ 2) + 2 * ∫ (x : Space) (y : Space), w (x - X j) * Z (x - X j) (y - X j) * (ψ (update X i x) * ψ (update X i y))) + ∫ (x : Space) (y : Space), overlap Z Z (x - X j) (y - X j) * (ψ (update X i x) * ψ (update X i y))
  exact pairSquare_nonneg hw hZ (hψ.1.continuous.comp (by fun_prop))
    (hψ.2.1.comp_isClosedEmbedding (isClosedEmbedding_update X i)) (X j)

/-- An orbital that follows one electron holds at most two of the others. -/
theorem assistedHop_mul_self_le (hψ : IsState N up ψ) {f : Space → ℝ} (hf : Dominated decay f) :
    assistedHop ψ (fun x y z => f (x - z) * f (y - z)) ≤ N * 2 * ∫ x, f x * f x := by
  have := hf.1
  --> this : Continuous f
  rw [assistedHop, sum_comm' (t' := univ) (s' := univ.erase) (by simp [eq_comm])]
  --> ⊢ (∑ y, ∑ x ∈ univ.erase y, hop ψ x fun X y_1 => f (X x - X y) * f (y_1 - X y)) ≤ ↑N * 2 * ∫ (x : Space), f x * f x
  refine (sum_le_sum (g := fun _ => 2 * ∫ x, f x * f x) fun j _ => ?_).trans (by simp [mul_assoc])
  --> j : Fin N;  x✝ : j ∈ univ
  --> ⊢ (∑ x ∈ univ.erase j, hop ψ x fun X y => f (X x - X j) * f (y - X j)) ≤ 2 * ∫ (x : Space), f x * f x
  rw [← mean_const hψ (∫ x, f x * f x)]
  --> ⊢ … ≤ 2 * mean ψ fun x => ∫ (x : Space), f x * f x
  refine (sum_congr rfl fun i hi => ?_).trans_le
    (sum_hop_le hψ (univ.erase j) (fun X y => f (y - X j))
      (fun X => ((hf.hasIntegral_mul hf).comp_sub_right (X j)).congr (fun _ => sq _) rfl)
      fun i hi k hk X y => ?_)
  --> i : Fin N;  hi : i ∈ univ.erase j
  --> ⊢ (hop ψ i fun X y => f (X i - X j) * f (y - X j)) = hop ψ i fun X y => f (y - X j) * f (X i - update X i y j)
  · simp [(ne_of_mem_erase hi).symm, mul_comm]
  --> i : Fin N;  hi : i ∈ univ.erase j;  k : Fin N;  hk : k ∈ univ.erase j;  X : Fin N → Space;  y : Space
  --> ⊢ f (y - (X ∘ ⇑(Equiv.swap i k)) j) = f (y - X j)
  · simp [Equiv.swap_apply_of_ne_of_ne (ne_of_mem_erase hi).symm (ne_of_mem_erase hk).symm]

/-- **The conditional Pauli principle**: given an electron at `z`, the total mean of `Zᵀ Z` over the
others is at most twice its trace. -/
theorem isNonneg_conditionalPauli (ρ : ℝ) (hZ : Decays₂ Z) :
    IsNonneg ρ (2 * ∫ R, ∫ x, Z R x * Z R x) (fun _ _ => 0) (fun _ _ => 0)
      fun x y z => -1 * overlap Z Z (x - z) (y - z) := by
  have := hZ.overlap.1
  --> this : Continuous ↿(overlap Z Z)
  refine .of_forall (by fun_prop) (by fun_prop) fun N up ψ hψ => ?_
  -- Each row of `Z` is an orbital that follows the electron.
  --> N up : ℕ;  ψ : (Fin N → Space) → ℝ;  hψ : IsState N up ψ
  --> ⊢ 0 ≤ (↑N * … + pair ψ fun x x_1 => 0) + assistedHop ψ …
  have hK : HasIntegral (fun R => assistedHop ψ fun x y z => Z R (x - z) * Z R (y - z))
      (assistedHop ψ fun x y z => overlap Z Z (x - z) (y - z)) := .sum fun i _ => .sum fun j _ =>
    Localised.hasIntegral (fun _ : Config N × Space => 0)
      (((hZ.comp fun p : (Config N × Space) × Space => (p.2, p.1.1 i - p.1.1 j)).left.mul
        (hZ.comp fun p : (Config N × Space) × Space => (p.2, p.1.2 - p.1.1 j)).left).left.mono
        (by simp)) (integrable_hopWeight hψ i)
  have hnorm : Dominated decay fun R => ∫ x, Z R x * Z R x :=
    (hZ.left.mul hZ.right).integral (c := id)
  rw [pair_zero, assistedHop_const_mul]
  --> ⊢ 0 ≤ … + 0 + -1 * assistedHop ψ fun x y z => overlap Z Z (x - z) (y - z)
  linear_combination hK.le
    ((HasIntegral.of_integrable (hnorm.integrable integrable_decay)).const_mul (N * 2)) fun R =>
      assistedHop_mul_self_le hψ (hZ.comp (R, ·)).right

/-- Any assisted hopping, written as `2 w Z`, can be paid for with the pair potential `w ^ 2` and
the Hilbert-Schmidt norm of `Z`. -/
theorem isNonneg_remainder (ρ : ℝ) (hw : Continuous w) (hZ : Decays₂ Z) :
    IsNonneg ρ (2 * ∫ R, ∫ x, Z R x * Z R x) (fun _ _ => 0) (fun x z => w (x - z) * w (x - z))
      fun x y z => 2 * (w (x - z) * Z (x - z) (y - z)) :=
  have : Continuous ↿Z := hZ.1
  ((isNonneg_pairSquare ρ hw hZ).add (isNonneg_conditionalPauli ρ hZ)).congr (by simp) (by simp)
    (by simp) (by simp)

end Jellium.DressedPauli

end Jellium.Lower.DressedPauli.Squares

section Jellium.Lower.DressedPauli.Mixture

/-!
# Squares of sums of Gaussians

When every function in the squares is a sum of Gaussians, so is every kernel of their total. We list
its terms (`GaussianSquares.isNonneg`).

`Terms` is such a list. A `Mixture` holds one of the functions of all the squares, and
`Mixture.expand` multiplies out two of them. The number of terms doesn't grow with the number of
squares, since these share their Gaussians.
-/

open MeasureTheory Finset Real

namespace Jellium.DressedPauli

open Shape (chain compose average product)

/-- A finite sum of Gaussians. -/
structure Terms where
  /-- The number of terms. -/
  size : ℕ
  /-- The terms. -/
  get : ℕ → Gaussian

namespace Terms

variable (A B : Terms) (x y : Space)

/-- The value of the sum. -/
noncomputable def eval : ℝ := ∑ m ∈ range A.size, (A.get m).eval x y

@[fun_prop] theorem continuous_eval : Continuous fun p : Space × Space => A.eval p.1 p.2 := by
  unfold eval
  --> ⊢ Continuous fun p => ∑ m ∈ range A.size, (A.get m).eval p.1 p.2
  fun_prop

/-- The value at the origin. -/
def total : ℝ := ∑ m ∈ range A.size, (A.get m).weight

theorem total_eq : A.total = A.eval 0 0 := by simp [total, eval, Gaussian.eval_zero]

instance : Append Terms :=
  ⟨fun A B => ⟨A.size + B.size, fun m => if m < A.size then A.get m else B.get (m - A.size)⟩⟩

/-- Joining two lists of terms adds their values. -/
theorem eval_append : (A ++ B).eval x y = A.eval x y + B.eval x y :=
  (sum_range_add _ A.size B.size).trans <| congrArg₂ _
    (sum_congr rfl fun m hm => congrArg (Gaussian.eval · x y) (ite_eq_left (mem_range.1 hm)))
    (sum_congr rfl fun m _ =>
      congrArg (Gaussian.eval · x y) ((ite_eq_right (by simp)).trans (by simp)))

/-- Changes each term. -/
def map (f : Gaussian → Gaussian) : Terms := ⟨A.size, fun m => f (A.get m)⟩

theorem eval_transpose : (A.map .transpose).eval x y = A.eval y x :=
  sum_congr rfl fun _ _ => Gaussian.eval_transpose ..

/-- The inner product of two terms, divided by `π ^ 3` and by the weight of the first. -/
noncomputable def inner (m n : ℕ) : ℝ :=
  let d := ((A.get m).toShape + (A.get n).toShape).det
  (A.get n).weight / (d * √d)

/-- The squared Hilbert-Schmidt norm. -/
noncomputable def normSq : ℝ :=
  π ^ 3 * ∑ m ∈ range A.size, (A.get m).weight * (A.inner m m + 2 * ∑ n ∈ range m, A.inner m n)

variable {A}

theorem decays (h : ∀ m < A.size, (A.get m).IsKernel) : Decays₂ A.eval :=
  .sum fun m hm => (h m (mem_range.1 hm)).decays.const_mul _

/-- `normSq` is the integral of the squared kernel. -/
theorem integral_mul_self (h : ∀ m < A.size, (A.get m).IsKernel) :
    ∫ x, ∫ y, A.eval x y * A.eval x y = A.normSq := by
  have hsq (f : ℕ → ℝ) (k) : (∑ m ∈ range k, f m) * ∑ m ∈ range k, f m =
      ∑ m ∈ range k, (f m * f m + 2 * ∑ n ∈ range m, f m * f n) := by
    induction k with
    --> ⊢ (∑ m ∈ range 0, f m) * ∑ m ∈ range 0, f m = ∑ m ∈ range 0, (f m * f m + 2 * ∑ n ∈ range m, f m * f n)
    | zero => simp
    --> ih : (∑ m ∈ range k, f m) * ∑ m ∈ range k, f m = ∑ m ∈ range k, (f m * f m + 2 * ∑ n ∈ range m, f m * f n)
    --> ⊢ (∑ m ∈ range (k + 1), f m) * ∑ m ∈ range (k + 1), f m = ∑ m ∈ range (k + 1), …
    | succ k ih => rw [sum_range_succ, sum_range_succ, ← ih, ← mul_sum]; /-> ⊢ (∑ x ∈ range k, f x + f k) * (∑ x ∈ range k, f x + f k) = (∑ m ∈ range k, f m) * ∑ m ∈ range k, f m + (f k * f k + 2 * (f k * ∑ i ∈ range k, f i)) -/ ring
  have hi (m) (hm : m ∈ range A.size) (n) (hn : n ≤ m) :
      HasIntegral (fun p : Space × Space => (A.get m).eval p.1 p.2 * (A.get n).eval p.1 p.2)
        (π ^ 3 * (A.get m).weight * A.inner m n) :=
    (((h m (by grind)).isProper.add (h n (by grind))).hasIntegral.const_mul
      ((A.get m).weight * (A.get n).weight)).congr
      (fun p => by simp only [Gaussian.eval, Shape.gauss_add]; ring) (by rw [inner]; /-> m : ℕ;  hm : m ∈ range A.size;  n : ℕ;  hn : n ≤ m  ⊢ π ^ 3 * (A.get m).weight * ((A.get n).weight / (((A.get m).toShape + (A.get n).toShape).det * √((A.get m).toShape + (A.get n).toShape).det)) = (A.get m).weight * (A.get n).weight * (π ^ 3 / (((A.get m).toShape + (A.get n).toShape).det * √((A.get m).toShape + (A.get n).toShape).det)) -/ ring)
  simp only [eval, hsq]
  --> ⊢ ∫ (x : Space) (y : Space), ∑ m ∈ range A.size, ((A.get m).eval x y * (A.get m).eval x y + 2 * ∑ n ∈ range m, (A.get m).eval x y * (A.get n).eval x y) = A.normSq
  refine (HasIntegral.sum fun m hm => (hi m hm m le_rfl).add
    ((HasIntegral.sum fun n hn => hi m hm n (mem_range_le hn)).const_mul 2)).fubini.2.trans ?_
  --> ⊢ ∑ i ∈ range A.size, (π ^ 3 * (A.get i).weight * A.inner i i + 2 * ∑ i_1 ∈ range i, π ^ 3 * (A.get i).weight * A.inner i i_1) = A.normSq
  rw [normSq, mul_sum]
  --> ⊢ … = ∑ i ∈ range A.size, π ^ 3 * ((A.get i).weight * (A.inner i i + 2 * ∑ n ∈ range i, A.inner i n))
  exact sum_congr rfl fun m _ => by rw [← mul_sum]; /-> m : ℕ;  x✝ : m ∈ range A.size  ⊢ π ^ 3 * (A.get m).weight * A.inner m m + 2 * (π ^ 3 * (A.get m).weight * ∑ i ∈ range m, A.inner m i) = π ^ 3 * ((A.get m).weight * (A.inner m m + 2 * ∑ n ∈ range m, A.inner m n)) -/ ring

end Terms

/-- One function for each square, all expanded in the same Gaussians. -/
structure Mixture where
  /-- The number of Gaussians. -/
  size : ℕ
  /-- Their exponents. -/
  shape : ℕ → Shape
  /-- `coeff s i` is the coefficient of Gaussian `i` in square `s`. -/
  coeff : ℕ → ℕ → ℝ

namespace Mixture

variable (F G : Mixture) (op : Shape → Shape → Gaussian) (s : ℕ) (x y z : Space)

/-- The function in square `s`. -/
noncomputable def eval : ℝ := ∑ i ∈ range F.size, F.coeff s i * (F.shape i).gauss x y

/-- All the Gaussians have the property `P`. -/
def All (P : Shape → Prop) : Prop := ∀ i < F.size, P (F.shape i)

/-- A bilinear operation, applied to the functions in square `s`. -/
noncomputable def apply : ℝ :=
  ∑ i ∈ range F.size, ∑ j ∈ range G.size,
    F.coeff s i * G.coeff s j * (op (F.shape i) (G.shape j)).eval x y

/-- The terms of `k` times a bilinear operation, summed over `r` squares. -/
def expand (r : ℕ) (k : ℝ) : Terms where
  size := F.size * G.size
  get m := (op (F.shape (m / G.size)) (G.shape (m % G.size))).scale
    (k * ∑ s ∈ range r, F.coeff s (m / G.size) * G.coeff s (m % G.size))

theorem eval_expand (r : ℕ) (k : ℝ) :
    (F.expand G op r k).eval x y = ∑ s ∈ range r, k * F.apply G op s x y := by
  have flat (f : ℕ → ℕ → ℝ) (a b) :
      ∑ i ∈ range a, ∑ j ∈ range b, f i j = ∑ m ∈ range (a * b), f (m / b) (m % b) := by
    simp only [sum_range, ← Fintype.sum_prod_type']
    --> ⊢ ∑ x, f ↑x.1 ↑x.2 = ∑ i, f (↑i / b) (↑i % b)
    exact (finProdFinEquiv.symm.sum_comp _).symm
  simp only [apply, flat]
  --> ⊢ (F.expand G op r k).eval x y = ∑ x_1 ∈ range r, k * ∑ m ∈ range (F.size * G.size), F.coeff x_1 (m / G.size) * G.coeff x_1 (m % G.size) * (op (F.shape (m / G.size)) (G.shape (m % G.size))).eval x y
  simp only [Terms.eval, expand, Gaussian.eval_scale, mul_assoc, mul_sum, sum_mul]
  --> ⊢ ∑ x_1 ∈ range (F.size * G.size), ∑ x_2 ∈ range r, k * (F.coeff x_2 (x_1 / G.size) * (G.coeff x_2 (x_1 % G.size) * (op (F.shape (x_1 / G.size)) (G.shape (x_1 % G.size))).eval x y)) = ∑ x_1 ∈ range r, ∑ i ∈ range (F.size * G.size), k * (F.coeff x_1 (i / G.size) * (G.coeff x_1 (i % G.size) * (op (F.shape (i / G.size)) (G.shape (i % G.size))).eval x y))
  exact sum_comm

theorem apply_product : F.apply G product s x y = F.eval s x y * G.eval s x y := by
  simp only [apply, eval, sum_mul_sum, Shape.product, Gaussian.eval, Shape.gauss_add, one_mul,
    mul_mul_mul_comm (F.coeff s _) (G.coeff s _)]

variable {F G}

theorem decays₂ (h : F.All Shape.IsKernel) : Decays₂ (F.eval s) :=
  .sum fun i hi => (h i (mem_range.1 hi)).decays.const_mul _

theorem eval_orbital (h : F.All Shape.IsOrbital) : F.eval s x y = F.eval s x 0 :=
  sum_congr rfl fun i hi => by simp [Shape.gauss, (h i (mem_range.1 hi)).2]

theorem decays (h : F.All Shape.IsOrbital) : Dominated decay (F.eval s · 0) :=
  .sum fun i hi => .const_mul (by
    --> ⊢ Dominated decay fun x => (F.shape i).gauss x 0
    simpa [Shape.gauss, (h i (mem_range.1 hi)).2] using dominated_exp (h i (mem_range.1 hi)).1) _

theorem hasIntegral_chain (hF : F.All Shape.IsProper) (hG : G.All Shape.IsProper) :
    HasIntegral (fun R => F.eval s (x - R) (z - R) * G.eval s (y - R) (x - R))
      (F.apply G chain s (x - z) (y - z)) :=
  .sum_mul_sum _ _ fun i hi j hj =>
    Shape.hasIntegral_chain (hF i (mem_range.1 hi)) (hG j (mem_range.1 hj)) ..

theorem overlap_eq (hF : F.All Shape.IsProper) (hG : G.All Shape.IsProper) :
    overlap (F.eval s) (G.eval s) x y = F.apply G compose s x y :=
  (HasIntegral.sum_mul_sum _ _ fun i hi j hj =>
    Shape.hasIntegral_compose (hF i (mem_range.1 hi)) (hG j (mem_range.1 hj)) x y).2

theorem integral_overlap (hF : F.All Shape.IsProper) (hG : G.All Shape.IsKernel) :
    ∫ R, overlap (F.eval s) (G.eval s) (x - R) (z - R) = F.apply G average s (x - z) 0 := by
  simp only [overlap_eq s _ _ hF fun j hj => (hG j hj).isProper]
  --> ⊢ ∫ (R : Space), F.apply G compose s (x - R) (z - R) = F.apply G Shape.average s (x - z) 0
  exact (HasIntegral.sum fun i hi => .sum fun j hj =>
    (Shape.hasIntegral_average (hF i (mem_range.1 hi)) (hG j (mem_range.1 hj)) x z).const_mul _).2

theorem integral_overlap_self (hF : F.All Shape.IsProper) (hG : G.All Shape.IsKernel) :
    ∫ z, overlap (F.eval s) (G.eval s) z z = F.apply G average s 0 0 := by
  rw [← integral_sub_left_eq_self _ volume 0, integral_overlap s 0 0 hF hG, sub_self]

end Mixture

/-- `rank` dressings `(b, d, t)` and as many pair squares `(w, Z)`, all made of Gaussians. -/
structure GaussianSquares where
  /-- The number of squares of each kind. -/
  rank : ℕ
  /-- A function in each square, named as in `Dressing` and `isNonneg_pairSquare`. -/
  (t Z d b w : Mixture)

namespace GaussianSquares

variable (S : GaussianSquares)

/-- The functions decay, and the orbitals depend on one point only. -/
structure IsValid : Prop where
  t : S.t.All Shape.IsKernel
  Z : S.Z.All Shape.IsKernel
  d : S.d.All Shape.IsOrbital
  b : S.b.All Shape.IsOrbital
  w : S.w.All Shape.IsOrbital

/-- The constant term, if the volume per electron is `v`. -/
noncomputable def cost (v : ℝ) : ℝ :=
  (S.b.expand S.b compose S.rank (2 * v)).total +
    (S.b.expand S.t average S.rank 4).total + (S.t.expand S.t average S.rank 2).total

/-- The one-body kernel. -/
noncomputable def oneBody : Terms :=
  S.b.expand S.d chain S.rank 2 ++ S.b.expand S.t chain S.rank (-2) ++
    S.d.expand S.d chain S.rank 1 ++ S.t.expand S.t chain S.rank (-1)

/-- The pair potential. -/
noncomputable def pair : Terms :=
  S.t.expand S.t average S.rank 2 ++ S.w.expand S.w product S.rank 1

/-- The terms of the assisted hopping that come together with their transposes. -/
noncomputable def cross : Terms :=
  S.t.expand S.d chain S.rank 1 ++
    S.t.expand S.t chain S.rank (-1) ++ S.w.expand S.Z product S.rank 1

/-- The assisted hopping, which should nearly cancel. -/
noncomputable def hopping : Terms :=
  S.cross ++ S.cross.map .transpose ++ S.Z.expand S.Z compose S.rank 1

variable {S}

open Mixture in
/-- **The sum of all the squares** is nonnegative, and its kernels are the sums of Gaussians that we
have listed. -/
theorem isNonneg (h : S.IsValid) (v : ℝ) :
    IsNonneg (1 / v) (S.cost v) (fun x y => S.oneBody.eval (x - y) 0)
      (fun x z => S.pair.eval (x - z) 0) fun x y z => S.hopping.eval (x - z) (y - z) := by
  let D (s) : Dressing := ⟨_, _, _, decays s h.b, decays s h.d, decays₂ s h.t⟩
  have ht : S.t.All Shape.IsProper := fun i hi => (h.t i hi).isProper
  have hZ : S.Z.All Shape.IsProper := fun i hi => (h.Z i hi).isProper
  have hd : S.d.All Shape.IsProper := fun i hi => (h.d i hi).isProper
  have hb : S.b.All Shape.IsProper := fun i hi => (h.b i hi).isProper
  refine (IsNonneg.sum
    (fun s => ((D s).isNonneg (1 / v)).add (isNonneg_pairSquare _ (decays s h.w).1 (decays₂ s h.Z)))
    S.rank).congr ?_
    (fun x y => ?_) (fun x z => ?_) fun x y z => ?_
  --> ⊢ ∑ s ∈ range S.rank, ((D s).cost (1 / v) + 0) = S.cost v
  all_goals
    simp only [cost, oneBody, pair, hopping, cross, Terms.total_eq, Terms.eval_append,
      Terms.eval_transpose, eval_expand, ← sum_add_distrib, apply_product]
    refine sum_congr rfl fun s _ => ?_
  -- The Gaussian integrals: for the constant, and the one-body, pair and hopping terms.
  --> s : ℕ;  x✝ : s ∈ range S.rank
  --> ⊢ (D s).cost (1 / v) + 0 = 2 * v * S.b.apply S.b compose s 0 0 + 4 * S.b.apply S.t Shape.average s 0 0 + 2 * S.t.apply S.t Shape.average s 0 0
  · rw [← overlap_eq s 0 0 hb hb, ← integral_overlap_self s hb h.t,
      ← integral_overlap_self s ht h.t]
    --> ⊢ (D s).cost (1 / v) + 0 = (2 * v * overlap (S.b.eval s) (S.b.eval s) 0 0 + 4 * ∫ (z : Space), overlap (S.b.eval s) (S.t.eval s) z z) + 2 * ∫ (z : Space), overlap (S.t.eval s) (S.t.eval s) z z
    simp [Dressing.cost, Dressing.potential, D, overlap, eval_orbital s _ _ h.b]
  --> x y : Space;  s : ℕ;  x✝ : s ∈ range S.rank
  --> ⊢ ((2 * ∫ (R : Space), (D s).cross (x - R) (y - R)) + ∫ (R : Space), (D s).self (x - R) (y - R)) + 0 = 2 * S.b.apply S.d chain s (x - y) 0 + -2 * S.b.apply S.t chain s (x - y) 0 + 1 * S.d.apply S.d chain s (x - y) 0 + -1 * S.t.apply S.t chain s (x - y) 0
  · have h1 := ((hasIntegral_chain s x y y hb hd).sub (hasIntegral_chain s x y y hb ht)).2
    --> h1 : ∫ (x_1 : Space), S.b.eval s (x - x_1) (y - x_1) * S.d.eval s (y - x_1) (x - x_1) - S.b.eval s (x - x_1) (y - x_1) * S.t.eval s (y - x_1) (x - x_1) = S.b.apply S.d chain s (x - y) (y - y) - S.b.apply S.t chain s (x - y) (y - y)
    have h2 := ((hasIntegral_chain s x y y hd hd).sub (hasIntegral_chain s x y y ht ht)).2
    --> h2 : ∫ (x_1 : Space), S.d.eval s (x - x_1) (y - x_1) * S.d.eval s (y - x_1) (x - x_1) - S.t.eval s (x - x_1) (y - x_1) * S.t.eval s (y - x_1) (x - x_1) = S.d.apply S.d chain s (x - y) (y - y) - S.t.apply S.t chain s (x - y) (y - y)
    simp only [eval_orbital s _ (_ - _) h.b, eval_orbital s _ (_ - _) h.d, sub_self] at h1 h2
    --> h1 : ∫ (x_1 : Space), S.b.eval s (x - x_1) 0 * S.d.eval s (y - x_1) 0 - S.b.eval s (x - x_1) 0 * S.t.eval s (y - x_1) (x - x_1) = S.b.apply S.d chain s (x - y) 0 - S.b.apply S.t chain s (x - y) 0
    --> h2 : ∫ (x_1 : Space), S.d.eval s (x - x_1) 0 * S.d.eval s (y - x_1) 0 - … = S.d.apply S.d chain s (x - y) 0 - S.t.apply S.t chain s (x - y) 0
    simp only [Dressing.cross, Dressing.self, D, mul_sub]
    --> ⊢ ((2 * ∫ (R : Space), S.b.eval s (x - R) 0 * S.d.eval s (y - R) 0 - S.b.eval s (x - R) 0 * S.t.eval s (y - R) (x - R)) + ∫ (R : Space), S.d.eval s (x - R) 0 * S.d.eval s (y - R) 0 - S.t.eval s (x - R) (y - R) * S.t.eval s (y - R) (x - R)) + 0 = …
    linear_combination 2 * h1 + h2
  --> x z : Space;  s : ℕ;  x✝ : s ∈ range S.rank
  --> ⊢ (2 * ∫ (R : Space), overlap (D s).t (D s).t (x - R) (z - R)) + S.w.eval s (x - z) 0 * S.w.eval s (x - z) 0 = 2 * S.t.apply S.t Shape.average s (x - z) 0 + 1 * (S.w.eval s (x - z) 0 * S.w.eval s (x - z) 0)
  · rw [← integral_overlap s x z ht h.t, one_mul]
  --> x y z : Space;  s : ℕ;  x✝ : s ∈ range S.rank  ⊢ (long)
  · have h1 (x y) := ((hasIntegral_chain s x y z ht hd).sub (hasIntegral_chain s x y z ht ht)).2
    --> h1 : ∀ (x y : Space), ∫ (x_1 : Space), S.t.eval s (x - x_1) (z - x_1) * S.d.eval s (y - x_1) (x - x_1) - S.t.eval s (x - x_1) (z - x_1) * S.t.eval s (y - x_1) (x - x_1) = S.t.apply S.d chain s (x - z) (y - z) - S.t.apply S.t chain s (x - z) (y - z)
    --> ⊢ (long)
    simp only [eval_orbital s _ (_ - _) h.d] at h1
    --> h1 : ∀ (x y : Space), ∫ (x_1 : Space), S.t.eval s (x - x_1) (z - x_1) * S.d.eval s (y - x_1) 0 - … = …
    --> ⊢ (long)
    simp only [Dressing.hopping, D, mul_sub, h1, overlap_eq s _ _ hZ hZ,
      eval_orbital s _ (_ - _) h.w]
    ring

end GaussianSquares

end Jellium.DressedPauli

end Jellium.Lower.DressedPauli.Mixture

section Jellium.Lower.DressedPauli.ExpSum

/-!
# Inequalities for sums of exponentials

A sum of Gaussians in one vector is a sum of exponentials in its squared length. Its terms may
cancel to many digits, so we prove it nonnegative by Taylor expansions of high order on the
intervals of a grid, and by a crude estimate beyond the grid (`expSum_nonneg`).

The screened repulsion is itself at least a finite sum of Gaussians (`sum_le_screened`).
-/

open MeasureTheory Finset Real
open scoped Nat

namespace Jellium.DressedPauli

section ExpSum

variable {ι : Type*} (T : Finset ι) (w γ : ι → ℝ) (p q : ℝ)

/-- The coefficient of `θ ^ k` in `∑ i ∈ T, w i * exp (-γ i * (s + θ * h))`. -/
noncomputable def taylorCoeff (s h : ℝ) (k : ℕ) : ℝ :=
  (∑ i ∈ T, w i * exp (-γ i * s) * (-γ i * h) ^ k) / k !

/-- A lower bound on `p + q * x + ∑ i ∈ T, w i * exp (-γ i * x)` for `x` from `s` to `s + h`. It
keeps the value at `s`, the negative terms of Taylor's polynomial at `s + h`, and a remainder of
order `n + 2`. -/
noncomputable def taylorBound (n : ℕ) (s h : ℝ) : ℝ :=
  p + q * s + taylorCoeff T w γ s h 0 + min 0 (q * h + taylorCoeff T w γ s h 1) +
    ∑ k ∈ range n, min 0 (taylorCoeff T w γ s h (k + 2)) -
    (∑ i ∈ T, |w i * exp (-γ i * s) * (-γ i * h) ^ (n + 2)|) / (n + 2)!

variable {T w γ p q}

/-- One Taylor expansion bounds a line plus a sum of exponentials from below, on a whole
interval. -/
theorem taylorBound_le (hγ : ∀ i ∈ T, 0 ≤ γ i) (n : ℕ) (s : ℝ) {h θ : ℝ} (hh : 0 ≤ h) (h0 : 0 ≤ θ)
    (h1 : θ ≤ 1) :
    taylorBound T w γ p q n s h ≤
      p + q * (s + θ * h) + ∑ i ∈ T, w i * exp (-γ i * (s + θ * h)) := by
  have hmin (c : ℝ) (k : ℕ) : min 0 c ≤ c * θ ^ k := by
    nlinarith [pow_nonneg h0 k, pow_le_one₀ (n := k) h0 h1, min_le_left 0 c, min_le_right 0 c]
  have hrest : |∑ i ∈ T, w i * exp (-γ i * (s + θ * h)) -
        ∑ k ∈ range (n + 2), taylorCoeff T w γ s h k * θ ^ k| ≤
      (∑ i ∈ T, |w i * exp (-γ i * s) * (-γ i * h) ^ (n + 2)|) / (n + 2)! := by
    simp only [taylorCoeff, sum_div, sum_mul]
    --> ⊢ |… - ∑ x ∈ range (n + 2), ∑ i ∈ T, w i * rexp (-γ i * s) * (-γ i * h) ^ x / ↑x ! * θ ^ x| ≤ ∑ i ∈ T, … / ↑(n + 2)!
    rw [sum_comm, ← sum_sub_distrib]
    --> ⊢ |∑ x ∈ T, (w x * rexp (-γ x * (s + θ * h)) - ∑ x_1 ∈ range (n + 2), w x * rexp (-γ x * s) * (-γ x * h) ^ x_1 / ↑x_1 ! * θ ^ x_1)| ≤ …
    refine (abs_sum_le_sum_abs ..).trans (sum_le_sum fun i hi => ?_)
    --> i : ι;  hi : i ∈ T
    --> ⊢ |w i * rexp (-γ i * (s + θ * h)) - ∑ x ∈ range (n + 2), w i * rexp (-γ i * s) * (-γ i * h) ^ x / ↑x ! * θ ^ x| ≤ …
    have hx := mul_nonneg (hγ i hi) hh
    --> hx : 0 ≤ γ i * h
    calc _ = |w i * exp (-γ i * s)| *
          |exp (-(γ i * h * θ)) - ∑ k ∈ range (n + 2), (-(γ i * h * θ)) ^ k / k !| := by
          rw [← abs_mul, mul_sub, mul_sum, mul_assoc (w i), ← exp_add]
          --> ⊢ … = |w i * rexp (-γ i * s + -(γ i * h * θ)) - ∑ i_1 ∈ range (n + 2), w i * rexp (-γ i * s) * ((-(γ i * h * θ)) ^ i_1 / ↑i_1 !)|
          exact congr(|$(by ring_nf) - $(sum_congr rfl fun _ _ => by ring)|)
      _ ≤ _ := by
        grw [abs_exp_neg_sub_sum_le _ (mul_nonneg hx h0), mul_le_of_le_one_right hx h1]
        --> ⊢ |w i * rexp (-γ i * s)| * ((γ i * h) ^ (n + 2) / ↑(n + 2)!) ≤ …
        simp [abs_of_nonneg hh, abs_of_nonneg (hγ i hi), mul_div_assoc]
  rw [sum_range_succ', sum_range_succ'] at hrest
  --> hrest : |… - (∑ k ∈ range n, taylorCoeff T w γ s h (k + 1 + 1) * θ ^ (k + 1 + 1) + taylorCoeff T w γ s h (0 + 1) * θ ^ (0 + 1) + taylorCoeff T w γ s h 0 * θ ^ 0)| ≤ …
  rw [taylorBound]
  --> ⊢ p + q * s + taylorCoeff T w γ s h 0 + min 0 (q * h + taylorCoeff T w γ s h 1) + ∑ k ∈ range n, min 0 (taylorCoeff T w γ s h (k + 2)) - (∑ i ∈ T, |w i * rexp (-γ i * s) * (-γ i * h) ^ (n + 2)|) / ↑(n + 2)! ≤ …
  linear_combination (abs_le.1 hrest).1 + hmin (q * h + taylorCoeff T w γ s h 1) 1 +
    sum_le_sum fun k (_ : k ∈ range n) => hmin (taylorCoeff T w γ s h (k + 2)) (k + 2)

/-- A test that a linear function plus a sum of decaying exponentials is nonnegative. -/
theorem expSum_nonneg (hγ : ∀ i ∈ T, 0 ≤ γ i) (hq : 0 ≤ q) {s : ℕ → ℝ} {M n : ℕ}
    (hgrid : ∀ j < M, 0 ≤ taylorBound T w γ p q n (s j) (s (j + 1) - s j))
    (htail : 0 ≤ p + q * s M + ∑ i ∈ T, min 0 (w i) * exp (-γ i * s M)) {x : ℝ} (hx : s 0 ≤ x) :
    0 ≤ p + q * x + ∑ i ∈ T, w i * exp (-γ i * x) := by
  by_contra hneg
  -- A counterexample can't lie in any interval of the grid.
  --> hneg : ¬0 ≤ p + q * x + ∑ i ∈ T, w i * rexp (-γ i * x)  ⊢ False
  have beyond (j) (hj : j ≤ M) : s j ≤ x := by
    induction j with
    --> hj : 0 ≤ M  ⊢ s 0 ≤ x
    | zero => exact hx
    | succ j ih =>
      --> ih : j ≤ M → s j ≤ x;  hj : j + 1 ≤ M  ⊢ s (j + 1) ≤ x
      by_contra! hlt
      --> hlt : x < s (j + 1)  ⊢ False
      have hle := sub_nonneg.2 (ih (by omega))
      --> hle : 0 ≤ x - s j
      have hh : 0 < s (j + 1) - s j := by linarith
      have := (hgrid j hj).trans (taylorBound_le hγ n (s j) hh.le (div_nonneg hle hh.le)
        (div_le_one_of_le₀ (by linarith) hh.le))
      --> this : 0 ≤ p + q * (s j + (x - s j) / (s (j + 1) - s j) * (s (j + 1) - s j)) + ∑ i ∈ T, w i * rexp (-γ i * (s j + (x - s j) / (s (j + 1) - s j) * (s (j + 1) - s j)))
      exact hneg (by rwa [div_mul_cancel₀ _ hh.ne', add_sub_cancel] at this)
  -- Beyond the grid we keep only the negative exponentials, which rise.
  have hM := beyond M le_rfl
  --> hM : s M ≤ x
  refine hneg (htail.trans (add_le_add (by gcongr) (sum_le_sum fun i hi => ?_)))
  --> i : ι;  hi : i ∈ T  ⊢ min 0 (w i) * rexp (-γ i * s M) ≤ w i * rexp (-γ i * x)
  exact (mul_le_mul_of_nonpos_left (exp_le_exp.2 (by nlinarith [hγ i hi])) (min_le_left ..)).trans
    (mul_le_mul_of_nonneg_right (min_le_right ..) (exp_nonneg _))

end ExpSum

/-- Jensen's inequality for a band of the Gaussians that make up the repulsion. -/
theorem le_coulombPart {a b : ℝ} (hab : a ≤ b) (x : Space) :
    2 / √π * ((b - a) * exp (-((a ^ 2 + a * b + b ^ 2) / 3) * ‖x‖ ^ 2)) ≤
      coulombPart (.Ioc a b) x := by
  rw [coulombPart, ← intervalIntegral.integral_of_le hab]
  --> ⊢ … ≤ 2 / √π * ∫ (x_1 : ℝ) in a..b, rexp (-x_1 ^ 2 * ‖x‖ ^ 2)
  gcongr
  -- Use the tangent to the exponential at the mean exponent.
  --> ⊢ (b - a) * rexp (-((a ^ 2 + a * b + b ^ 2) / 3) * ‖x‖ ^ 2) ≤ ∫ (x_1 : ℝ) in a..b, rexp (-x_1 ^ 2 * ‖x‖ ^ 2)
  set m := -((a ^ 2 + a * b + b ^ 2) / 3) * ‖x‖ ^ 2 with hm
  --> ⊢ (b - a) * rexp m ≤ ∫ (x_1 : ℝ) in a..b, rexp (-x_1 ^ 2 * ‖x‖ ^ 2)
  calc _ = ∫ t in a..b, exp m * (1 - m - t ^ 2 * ‖x‖ ^ 2) := by
        rw [intervalIntegral.integral_const_mul, intervalIntegral.integral_sub (by simp)
          (Continuous.intervalIntegrable (by fun_prop) ..), intervalIntegral.integral_const,
          intervalIntegral.integral_mul_const, integral_pow]
        --> ⊢ (b - a) * rexp m = rexp m * ((b - a) • (1 - m) - (b ^ (2 + 1) - a ^ (2 + 1)) / (↑2 + 1) * ‖x‖ ^ 2)
        linear_combination exp m * (b - a) * hm
    _ ≤ _ := intervalIntegral.integral_mono hab (Continuous.intervalIntegrable (by fun_prop) ..)
      (Continuous.intervalIntegrable (by fun_prop) ..) fun t => by
        --> t : ℝ  ⊢ rexp m * (1 - m - t ^ 2 * ‖x‖ ^ 2) ≤ rexp (-t ^ 2 * ‖x‖ ^ 2)
        rw [← le_div_iff₀' (exp_pos m), ← exp_sub]
        --> ⊢ 1 - m - t ^ 2 * ‖x‖ ^ 2 ≤ rexp (-t ^ 2 * ‖x‖ ^ 2 - m)
        linarith [add_one_le_exp (-t ^ 2 * ‖x‖ ^ 2 - m)]

/-- The screened repulsion is at least a finite sum of Gaussians. -/
theorem sum_le_screened {t : ℕ → ℝ} {n : ℕ} (ht : ∀ j < n, t j ≤ t (j + 1)) {x : Space}
    (hx : x ≠ 0) :
    ∑ j ∈ range n, (t (j + 1) - t j) / √π *
        exp (-((t j ^ 2 + t j * t (j + 1) + t (j + 1) ^ 2) / 3) * ‖x‖ ^ 2) ≤
      screened (t 0) x / 2 := by
  grw [← sub_le_self (screened (t 0) x) (coulombPart_nonneg (.Ioi (t n)) x),
    ← sum_range_sub' (fun j => screened (t j) x), sum_div]
  --> ⊢ … ≤ ∑ i ∈ range n, (screened (t i) x - screened (t (i + 1)) x) / 2
  refine sum_le_sum fun j hj => ?_
  --> j : ℕ;  hj : j ∈ range n  ⊢ … ≤ (screened (t j) x - screened (t (j + 1)) x) / 2
  have hle := ht j (mem_range.1 hj)
  --> hle : t j ≤ t (j + 1)
  linear_combination (le_coulombPart hle x - screened_eq_add hle hx) / 2

end Jellium.DressedPauli

end Jellium.Lower.DressedPauli.ExpSum

section Jellium.Lower.DressedPauli.Certificate

/-!
# A finite certificate

The assisted hopping of a sum of Gaussian squares cancels only approximately. We pay for what is
left with `isNonneg_remainder`. Two inequalities in one variable remain, for the momentum and for
the distance, and then `Certificate.energy` is a lower bound.
-/

open MeasureTheory Finset Real

namespace Jellium.DressedPauli

/-- The finite test of `expSum_nonneg`, on the grid `s 0 = 0, ..., s M`, to order `n + 2`. -/
structure PassesTest (size : ℕ) (w γ : ℕ → ℝ) (p q : ℝ) (n M : ℕ) (s : ℕ → ℝ) : Prop where
  rate_pos : ∀ m < size, 0 < γ m
  start : s 0 = 0
  /-- Taylor's bound is nonnegative on each interval. -/
  grid : ∀ j < M, 0 ≤ taylorBound (range size) w γ p q n (s j) (s (j + 1) - s j)
  /-- The crude bound beyond the grid is nonnegative. -/
  tail : 0 ≤ p + q * s M + ∑ m ∈ range size, min 0 (w m) * exp (-γ m * s M)

theorem PassesTest.nonneg {size n M : ℕ} {w γ s : ℕ → ℝ} {p q : ℝ}
    (h : PassesTest size w γ p q n M s) (hq : 0 ≤ q) (x : Space) :
    0 ≤ p + q * ‖x‖ ^ 2 + ∑ m ∈ range size, w m * exp (-γ m * ‖x‖ ^ 2) :=
  expSum_nonneg (fun m hm => (h.rate_pos m (mem_range.1 hm)).le) hq h.grid h.tail
    (h.start ▸ sq_nonneg _)

/-- Gaussian squares, and the numbers that turn them into a bound. -/
structure Certificate extends GaussianSquares where
  /-- The chemical potential. -/
  μ : ℝ
  /-- The pair potential that pays for the remainder is the square of `δ * exp (-η ‖x‖²)`. -/
  (δ η : ℝ)
  /-- The repulsion is split into `bands + 1` bands of Gaussians. -/
  bands : ℕ
  /-- The edges of these bands. The first is the screening parameter `α`. -/
  node : ℕ → ℝ

namespace Certificate

variable (C : Certificate)

/-- The kernel `Z` for which `2 w Z` cancels the assisted hopping. -/
noncomputable def remainder : Terms :=
  C.hopping.map fun g => { g with a := g.a - C.η, weight := -g.weight / (2 * C.δ) }

/-- Minus a Gaussian that lies below band `j` of half the repulsion. -/
noncomputable def band (j : ℕ) : Gaussian :=
  ⟨⟨(C.node j ^ 2 + C.node j * C.node (j + 1) + C.node (j + 1) ^ 2) / 3, 0, 0⟩,
    -((C.node (j + 1) - C.node j) / √π)⟩

/-- The pair potential of all the squares, minus all but the first band of the repulsion. -/
noncomputable def excess : Terms :=
  C.pair ++ ⟨1, fun _ => ⟨⟨2 * C.η, 0, 0⟩, C.δ ^ 2⟩⟩ ++ ⟨C.bands, fun j => C.band (j + 1)⟩

/-- The lower bound, if the volume per electron is `v`. -/
noncomputable def energy (v : ℝ) : ℝ :=
  C.μ - (C.cost v + 2 * C.remainder.normSq) - C.node 0 / √π - π * (1 / v) / (2 * C.node 0 ^ 2)

/-- Everything that has to be checked. -/
structure IsValid : Prop where
  squares : C.toGaussianSquares.IsValid
  δ_pos : 0 < C.δ
  node_pos : 0 < C.node 0
  node_le : ∀ j < C.bands + 1, C.node j ≤ C.node (j + 1)
  /-- The remainder still decays, although we have divided it by a Gaussian. -/
  remainder : ∀ m < C.remainder.size, (C.remainder.get m).IsKernel
  /-- The one-body operator is at most `k ^ 2 / 2 - μ`. -/
  momentum : ∃ n M s, PassesTest C.oneBody.size
    (fun m => -(C.oneBody.get m).weight * mass ((C.oneBody.get m).a + (C.oneBody.get m).c))
    (fun m => 1 / (4 * ((C.oneBody.get m).a + (C.oneBody.get m).c))) (-C.μ) (1 / 2) n M s
  /-- The excess is at most the first band, whose decay we divide out. -/
  distance : ∃ n M s, PassesTest C.excess.size (fun m => -(C.excess.get m).weight)
    (fun m => (C.excess.get m).a + (C.excess.get m).c - (C.band 0).a) (-(C.band 0).weight) 0 n M s

variable {C} (h : C.IsValid)
include h

/-- The square for the remainder cancels the assisted hopping exactly. -/
theorem hopping_add_remainder (x y : Space) :
    C.hopping.eval x y + 2 * (C.δ * exp (-C.η * ‖x‖ ^ 2) * C.remainder.eval x y) = 0 := by
  simp only [remainder, Terms.map, Terms.eval, mul_sum, ← sum_add_distrib]
  --> ⊢ ∑ x_1 ∈ range C.hopping.size, ((C.hopping.get x_1).eval x y + 2 * (C.δ * rexp (-C.η * ‖x‖ ^ 2) * { a := (C.hopping.get x_1).a - C.η, b := (C.hopping.get x_1).b, c := (C.hopping.get x_1).c, weight := -(C.hopping.get x_1).weight / (2 * C.δ) }.eval x y)) = 0
  refine sum_eq_zero fun m _ => ?_
  --> m : ℕ;  x✝ : m ∈ range C.hopping.size
  --> ⊢ (C.hopping.get m).eval x y + 2 * (C.δ * rexp (-C.η * ‖x‖ ^ 2) * { a := (C.hopping.get m).a - C.η, b := (C.hopping.get m).b, c := (C.hopping.get m).c, weight := -(C.hopping.get m).weight / (2 * C.δ) }.eval x y) = 0
  simp only [Gaussian.eval, Shape.gauss, sub_mul, neg_mul, exp_neg, exp_add, exp_sub]
  --> ⊢ (C.hopping.get m).weight * (rexp ((C.hopping.get m).a * ‖x‖ ^ 2) * rexp ((C.hopping.get m).b * ‖y‖ ^ 2) * rexp ((C.hopping.get m).c * ‖x - y‖ ^ 2))⁻¹ + 2 * (C.δ * (rexp (C.η * ‖x‖ ^ 2))⁻¹ * (… * (rexp ((C.hopping.get m).a * ‖x‖ ^ 2) / rexp (C.η * ‖x‖ ^ 2) * rexp ((C.hopping.get m).b * ‖y‖ ^ 2) * rexp ((C.hopping.get m).c * ‖x - y‖ ^ 2))⁻¹)) = 0
  field [h.δ_pos.ne']

/-- The one-body terms of the squares fit under the kinetic energy, less the chemical potential. -/
theorem exists_hasSymbol :
    ∃ H, HasSymbol (fun x y => C.oneBody.eval (x - y) 0) H ∧ ∀ k, H k ≤ ‖k‖ ^ 2 / 2 - C.μ := by
  obtain ⟨n, M, s, test⟩ := h.momentum
  --> n M : ℕ;  s : ℕ → ℝ
  --> test : PassesTest C.oneBody.size (fun m => -(C.oneBody.get m).weight * mass ((C.oneBody.get m).a + (C.oneBody.get m).c)) (fun m => 1 / (4 * ((C.oneBody.get m).a + (C.oneBody.get m).c))) (-C.μ) (1 / 2) n M s
  let e (m) := (C.oneBody.get m).a + (C.oneBody.get m).c
  refine ⟨fun k => ∑ m ∈ range C.oneBody.size,
      (C.oneBody.get m).weight * (mass (e m) * exp (-(1 / (4 * e m)) * ‖k‖ ^ 2)),
    fun x y => ?_, fun k => ?_⟩
  --> x y : Space
  --> ⊢ HasIntegral (fun ξ => (fun k => ∑ m ∈ range C.oneBody.size, (C.oneBody.get m).weight * (mass (e m) * rexp (-(1 / (4 * e m)) * ‖k‖ ^ 2))) ((2 * π) • ξ) * cos (2 * π * inner ℝ (x - y) ξ)) (… x y)
  · simp only [Terms.eval, Gaussian.eval_zero, sum_mul, mul_assoc (Gaussian.weight _)]
    --> ⊢ HasIntegral (fun ξ => ∑ x_1 ∈ range C.oneBody.size, (C.oneBody.get x_1).weight * (mass (e x_1) * rexp (-(1 / (4 * e x_1)) * ‖(2 * π) • ξ‖ ^ 2) * cos (2 * π * inner ℝ (x - y) ξ))) (∑ x_1 ∈ range C.oneBody.size, (C.oneBody.get x_1).weight * rexp (-((C.oneBody.get x_1).a + (C.oneBody.get x_1).c) * ‖x - y‖ ^ 2))
    exact .sum fun m hm =>
      (hasSymbol_exp (by simpa using test.rate_pos m (mem_range.1 hm)) x y).const_mul _
  --> k : Space
  --> ⊢ (fun k => ∑ m ∈ range C.oneBody.size, (C.oneBody.get m).weight * (mass (e m) * rexp (-(1 / (4 * e m)) * ‖k‖ ^ 2))) k ≤ ‖k‖ ^ 2 / 2 - C.μ
  · have := test.nonneg (by norm_num) k
    --> this : 0 ≤ -C.μ + 1 / 2 * ‖k‖ ^ 2 + ∑ m ∈ range C.oneBody.size, -(C.oneBody.get m).weight * mass ((C.oneBody.get m).a + (C.oneBody.get m).c) * rexp (-(1 / (4 * ((C.oneBody.get m).a + (C.oneBody.get m).c))) * ‖k‖ ^ 2)
    simp only [e, mul_assoc, neg_mul, sum_neg_distrib] at this ⊢
    --> this : 0 ≤ -C.μ + 1 / 2 * ‖k‖ ^ 2 + -∑ x ∈ range C.oneBody.size, (C.oneBody.get x).weight * (mass ((C.oneBody.get x).a + (C.oneBody.get x).c) * rexp (-(1 / (4 * ((C.oneBody.get x).a + (C.oneBody.get x).c)) * ‖k‖ ^ 2)))
    --> ⊢ ∑ x ∈ range C.oneBody.size, (C.oneBody.get x).weight * (mass ((C.oneBody.get x).a + (C.oneBody.get x).c) * rexp (-(1 / (4 * ((C.oneBody.get x).a + (C.oneBody.get x).c)) * ‖k‖ ^ 2))) ≤ ‖k‖ ^ 2 / 2 - C.μ
    linarith

/-- The pair terms of the squares fit under the screened repulsion, and leave room for the square of
a Gaussian. -/
theorem pair_le {x : Space} (hx : x ≠ 0) :
    C.pair.eval x 0 + (C.δ * exp (-C.η * ‖x‖ ^ 2)) ^ 2 ≤ screened (C.node 0) x / 2 := by
  obtain ⟨n, M, s, test⟩ := h.distance
  --> n M : ℕ;  s : ℕ → ℝ
  --> test : PassesTest C.excess.size (fun m => -(C.excess.get m).weight) (fun m => (C.excess.get m).a + (C.excess.get m).c - (C.band 0).a) (-(C.band 0).weight) 0 n M s
  have hle : 0 ≤ -(C.band 0).eval x 0 + -C.excess.eval x 0 := by
    refine (mul_nonneg (test.nonneg le_rfl x) (exp_nonneg (-(C.band 0).a * ‖x‖ ^ 2))).trans_eq ?_
    --> ⊢ (-(C.band 0).weight + 0 * ‖x‖ ^ 2 + ∑ m ∈ range C.excess.size, -(C.excess.get m).weight * rexp (-((C.excess.get m).a + (C.excess.get m).c - (C.band 0).a) * ‖x‖ ^ 2)) * rexp (-(C.band 0).a * ‖x‖ ^ 2) = …
    rw [add_mul, sum_mul, Terms.eval, ← sum_neg_distrib]
    --> ⊢ (-(C.band 0).weight + 0 * ‖x‖ ^ 2) * rexp (-(C.band 0).a * ‖x‖ ^ 2) + ∑ i ∈ range C.excess.size, -(C.excess.get i).weight * rexp (-((C.excess.get i).a + (C.excess.get i).c - (C.band 0).a) * ‖x‖ ^ 2) * rexp (-(C.band 0).a * ‖x‖ ^ 2) = -(C.band 0).eval x 0 + ∑ x_1 ∈ range C.excess.size, -(C.excess.get x_1).eval x 0
    refine congrArg₂ _ (by simp [Gaussian.eval_zero, band]) (sum_congr rfl fun m _ => ?_)
    --> m : ℕ;  x✝ : m ∈ range C.excess.size
    --> ⊢ -(C.excess.get m).weight * rexp (-((C.excess.get m).a + (C.excess.get m).c - (C.band 0).a) * ‖x‖ ^ 2) * rexp (-(C.band 0).a * ‖x‖ ^ 2) = -(C.excess.get m).eval x 0
    rw [mul_assoc, ← exp_add, Gaussian.eval_zero]
    --> ⊢ -(C.excess.get m).weight * rexp (… * ‖x‖ ^ 2 + -(C.band 0).a * ‖x‖ ^ 2) = -((C.excess.get m).weight * rexp (-((C.excess.get m).a + (C.excess.get m).c) * ‖x‖ ^ 2))
    ring_nf
  have hbands := sum_le_screened h.node_le hx
  --> hbands : ∑ j ∈ range (C.bands + 1), (C.node (j + 1) - C.node j) / √π * rexp (-((C.node j ^ 2 + C.node j * C.node (j + 1) + C.node (j + 1) ^ 2) / 3) * ‖x‖ ^ 2) ≤ screened (C.node 0) x / 2
  rw [sum_range_succ'] at hbands
  --> hbands : ∑ k ∈ range C.bands, (C.node (k + 1 + 1) - C.node (k + 1)) / √π * rexp (-((C.node (k + 1) ^ 2 + C.node (k + 1) * C.node (k + 1 + 1) + C.node (k + 1 + 1) ^ 2) / 3) * ‖x‖ ^ 2) + (C.node (0 + 1) - C.node 0) / √π * rexp (-((C.node 0 ^ 2 + C.node 0 * C.node (0 + 1) + C.node (0 + 1) ^ 2) / 3) * ‖x‖ ^ 2) ≤ screened (C.node 0) x / 2
  rw [excess, Terms.eval_append, Terms.eval_append] at hle
  --> hle : 0 ≤ -(C.band 0).eval x 0 + -(C.pair.eval x 0 + { size := 1, get := fun x => { a := 2 * C.η, b := 0, c := 0, weight := C.δ ^ 2 } }.eval x 0 + { size := C.bands, get := fun j => C.band (j + 1) }.eval x 0)
  generalize C.pair.eval x 0 = u at hle ⊢
  --> u : ℝ;  hle : 0 ≤ -(C.band 0).eval x 0 + -(u + … + …)
  --> ⊢ u + (C.δ * rexp (-C.η * ‖x‖ ^ 2)) ^ 2 ≤ screened (C.node 0) x / 2
  simp only [Terms.eval, Gaussian.eval_zero, band, sum_range_one, add_zero, neg_mul (_ / √π),
    sum_neg_distrib] at hle
  --> hle : 0 ≤ - -((C.node (0 + 1) - C.node 0) / √π * rexp (-((C.node 0 ^ 2 + C.node 0 * C.node (0 + 1) + C.node (0 + 1) ^ 2) / 3) * ‖x‖ ^ 2)) + -(u + C.δ ^ 2 * rexp (-(2 * C.η) * ‖x‖ ^ 2) + -∑ x_1 ∈ range C.bands, (C.node (x_1 + 1 + 1) - C.node (x_1 + 1)) / √π * rexp (-((C.node (x_1 + 1) ^ 2 + C.node (x_1 + 1) * C.node (x_1 + 1 + 1) + C.node (x_1 + 1 + 1) ^ 2) / 3) * ‖x‖ ^ 2))
  rw [mul_pow, ← exp_nat_mul, show (2 : ℕ) * (-C.η * ‖x‖ ^ 2) = -(2 * C.η) * ‖x‖ ^ 2 by ring]
  --> ⊢ u + C.δ ^ 2 * rexp (-(2 * C.η) * ‖x‖ ^ 2) ≤ screened (C.node 0) x / 2
  linarith

/-- **A valid certificate bounds the energy from below**, for every cell and polarisation. -/
theorem isLowerBound {e : Fin 3 → Space} (he : 0 < cellVolume e) {b : ℝ}
    (hb : b < C.energy (cellVolume e)) (up : ℕ → ℕ) : IsLowerBound e up b := by
  obtain ⟨H, hsymbol, hH⟩ := exists_hasSymbol h
  --> H : Space → ℝ;  hsymbol : HasSymbol (fun x y => C.oneBody.eval (x - y) 0) H
  --> hH : ∀ (k : Space), H k ≤ ‖k‖ ^ 2 / 2 - C.μ
  have total := (GaussianSquares.isNonneg h.squares (cellVolume e)).add (isNonneg_remainder _
    (w := fun x => C.δ * exp (-C.η * ‖x‖ ^ 2)) (by fun_prop) (Terms.decays h.remainder))
  --> total : IsNonneg (1 / cellVolume e) (C.cost (cellVolume e) + 2 * ∫ (R : Space) (x : Space), C.remainder.eval R x * C.remainder.eval R x) (fun x y => C.oneBody.eval (x - y) 0 + 0) (fun x z => C.pair.eval (x - z) 0 + C.δ * rexp (-C.η * ‖x - z‖ ^ 2) * (C.δ * rexp (-C.η * ‖x - z‖ ^ 2))) fun x y z => C.hopping.eval (x - z) (y - z) + 2 * (C.δ * rexp (-C.η * ‖x - z‖ ^ 2) * C.remainder.eval (x - z) (y - z))
  rw [Terms.integral_mul_self h.remainder] at total
  --> total : IsNonneg (1 / cellVolume e) (C.cost (cellVolume e) + 2 * C.remainder.normSq) … … …
  simp only [hopping_add_remainder h, add_zero, ← sq] at total
  --> total : IsNonneg (1 / cellVolume e) … (fun x y => C.oneBody.eval (x - y) 0) (fun x z => C.pair.eval (x - z) 0 + (C.δ * rexp (-C.η * ‖x - z‖ ^ 2)) ^ 2) fun x y z => 0
  exact total.isLowerBound he h.node_pos hsymbol hH
    (fun x z hxz => pair_le h (sub_ne_zero.2 hxz)) hb up

end Certificate

end Jellium.DressedPauli

end Jellium.Lower.DressedPauli.Certificate

section Jellium.Lower.DressedPauli.Main

/-!
# The certificate in the data

numerics.py follows the definitions of `Certificate` line by line, except that it returns a Gaussian
one number at a time.

So nearly every identity here holds by definition, and the checker's assertions are the conditions
of `Certificate.IsValid`.
-/

open Numerics

namespace Jellium.DressedPauli

/-- The Gaussian whose exponents and weight are the first four values of `f`. -/
def ofEntries (f : ℕ → ℝ) : Gaussian := ⟨⟨f 0, f 1, f 2⟩, f 3⟩

/-- The sum of the Gaussians `f 0, ..., f (n - 1)`. -/
def ofTable (n : ℕ) (f : ℕ → ℕ → ℝ) : Terms := ⟨n, fun m => ofEntries (f m)⟩

theorem append_eq_ofTable {A B : Terms} {a b : ℕ} {f g : ℕ → ℕ → ℝ} (hA : A = ofTable a f)
    (hB : B = ofTable b g) :
    A ++ B = ofTable (a + b) fun m p => if m < a then f m p else g (m - a) p := by
  subst hA hB
  --> ⊢ ofTable a f ++ ofTable b g = ofTable (a + b) fun m p => if m < a then f m p else g (m - a) p
  exact congrArg (Terms.mk _) (funext fun m => by by_cases h : m < a <;> simp [ofTable, h])

/-- Function number `f` of the data. -/
def mixture (f : ℕ) : Mixture := ⟨lo_size f, fun i => ⟨lo_a f i, lo_b f i, lo_c f i⟩, lo_coeff f⟩

/-- The certificate in the data. -/
noncomputable def certificate : Certificate :=
  ⟨⟨lo_rank, mixture lo_T, mixture lo_Z, mixture lo_D, mixture lo_B, mixture lo_W⟩,
    lo_mu, lo_delta, lo_eta, lo_bands, lo_node⟩

section Expand

variable {f g : ℕ} {k : ℝ}

theorem expand_product :
    (mixture f).expand (mixture g) Shape.product lo_rank k =
      ofTable (lo_count f g) (lo_expand f g lo_PRODUCT k) := rfl

theorem expand_chain :
    (mixture f).expand (mixture g) Shape.chain lo_rank k =
      ofTable (lo_count f g) (lo_expand f g lo_CHAIN k) := rfl

theorem expand_compose :
    (mixture f).expand (mixture g) Shape.compose lo_rank k =
      ofTable (lo_count f g) (lo_expand f g lo_COMPOSE k) := rfl

theorem expand_average :
    (mixture f).expand (mixture g) Shape.average lo_rank k =
      ofTable (lo_count f g) (lo_expand f g lo_AVERAGE k) := rfl

end Expand

theorem oneBody_eq : certificate.oneBody = ofTable lo_one_body_size lo_one_body :=
  (append_eq_ofTable (append_eq_ofTable (append_eq_ofTable expand_chain expand_chain) expand_chain)
    expand_chain :)

theorem excess_eq : certificate.excess = ofTable lo_excess_size lo_excess :=
  (append_eq_ofTable (g := fun j => lo_band (j + 1))
    (append_eq_ofTable (g := fun _ => lo_part (2 * lo_eta) 0 0 (lo_delta ^ 2))
      (append_eq_ofTable expand_average expand_product) rfl) rfl :)

theorem cross_eq : certificate.cross = ofTable lo_cross_size lo_cross :=
  (append_eq_ofTable (append_eq_ofTable expand_chain expand_chain) expand_product :)

theorem hopping_eq : certificate.hopping = ofTable lo_hopping_size lo_hopping :=
  have : certificate.cross.map .transpose =
      ofTable lo_cross_size fun m p => lo_cross m (if p = 0 then 1 else if p = 1 then 0 else p) :=
    cross_eq ▸ rfl
  (append_eq_ofTable (append_eq_ofTable cross_eq this) expand_compose :)

theorem remainder_eq : certificate.remainder = ofTable lo_hopping_size lo_remainder := by
  rw [Certificate.remainder, hopping_eq]
  --> ⊢ ((ofTable lo_hopping_size lo_hopping).map fun g => { a := g.a - certificate.η, b := g.b, c := g.c, weight := -g.weight / (2 * certificate.δ) }) = …
  rfl

theorem energy_eq : certificate.energy cell_volume = lo_energy := by
  rw [Certificate.energy, remainder_eq]
  --> ⊢ certificate.μ - (certificate.cost cell_volume + 2 * (ofTable lo_hopping_size lo_remainder).normSq) - certificate.node 0 / √Real.pi - Real.pi * (1 / cell_volume) / (2 * certificate.node 0 ^ 2) = lo_energy
  rfl

/-- What numerics.py asserts for the lower bound. -/
structure Checks : Prop where
  pos : 0 < cell_volume ∧ 0 < lo_delta ∧ 0 < lo_node 0
  node_le : ∀ j < lo_bands + 1, lo_node j ≤ lo_node (j + 1)
  /-- The Gaussians of `t` and `Z` decay in both points. -/
  kernels : ∀ f < 2, (mixture f).All Shape.IsKernel
  /-- The Gaussians of `d`, `b` and `w` depend on one point only. -/
  orbitals : ∀ f < 3, (mixture (2 + f)).All Shape.IsOrbital
  /-- The inequalities in the momentum (`t = 0`) and in the distance pass their tests. -/
  tests : ∀ t < 2, (∀ m < lo_terms t, 0 < lo_rate t m) ∧ lo_grid t 0 = 0 ∧
    (∀ j < lo_steps t, 0 ≤ lo_taylor_bound t (lo_grid t j) (lo_grid t (j + 1) - lo_grid t j)) ∧
    0 ≤ lo_tail_bound t (lo_grid t (lo_steps t))
  /-- The Gaussians of the remainder decay in both points. -/
  remainder : ∀ m < lo_hopping_size, (ofEntries (lo_remainder m)).IsKernel
  bound_lt : lower_bound < lo_energy

theorem Checks.passesTest (h : Checks) (t : ℕ) (ht : t < 2) :
    ∃ n M s, PassesTest (lo_terms t) (lo_weight t) (lo_rate t) (lo_offset t) (lo_slope t) n M s :=
  have ⟨hrate, hstart, hgrid, htail⟩ := h.tests t ht
  ⟨lo_order, lo_steps t, lo_grid t, hrate, hstart, hgrid, htail⟩

theorem Checks.isValid (h : Checks) : certificate.IsValid where
  squares := ⟨h.kernels 0 (by decide), h.kernels 1 (by decide), h.orbitals 0 (by decide),
    h.orbitals 1 (by decide), h.orbitals 2 (by decide)⟩
  δ_pos := h.pos.2.1
  node_pos := h.pos.2.2
  node_le := h.node_le
  remainder := remainder_eq ▸ h.remainder
  momentum := oneBody_eq ▸ h.passesTest 0 (by decide)
  distance := excess_eq ▸ h.passesTest 1 (by decide)

/-- **The lower bound**, for any density, any shape of the cell and any polarisation. -/
theorem isLowerBound {e : Fin 3 → Space} {up : ℕ → ℕ} (he : cellVolume e = cell_volume)
    (h : Checks) : IsLowerBound e up lower_bound :=
  Certificate.isLowerBound h.isValid (he ▸ h.pos.1) (he ▸ energy_eq ▸ h.bound_lt) up

end Jellium.DressedPauli

end Jellium.Lower.DressedPauli.Main

/-!
# The bounds for the system of Problem.lean
-/

open Jellium

/-- The number of electrons with spin up. -/
abbrev spinUp (n : ℕ) : ℕ := n ^ 3 / 2

theorem cellVolume_edge : cellVolume edge = Numerics.cell_volume := …  -- left out, as it's much like another proof

/-- The lower bound, from its assertions in numerics.py. -/
theorem lowerBound_of_facts (facts : Facts) :
    IsLowerBound edge spinUp Numerics.lower_bound := by
  obtain ⟨h1, h2, h3, h4, h5, h6, h7, -⟩ := facts
  --> h1 : 0 < Numerics.cell_volume ∧ 0 < Numerics.lo_delta ∧ 0 < Numerics.lo_node 0
  --> h2 : ∀ j < Numerics.lo_bands + 1, Numerics.lo_node j ≤ Numerics.lo_node (j + 1)
  --> h3 : ∀ f < 2, ∀ i < Numerics.lo_size f, 0 < Numerics.lo_a f i + Numerics.lo_c f i ∧ 0 < Numerics.lo_det (Numerics.lo_a f i) (Numerics.lo_b f i) (Numerics.lo_c f i)
  --> h4 : ∀ f < 3, ∀ i < Numerics.lo_size (2 + f), 0 < Numerics.lo_a (2 + f) i ∧ Numerics.lo_b (2 + f) i = 0 ∧ Numerics.lo_c (2 + f) i = 0
  --> h5 : ∀ test < 2, (∀ m < Numerics.lo_terms test, 0 < Numerics.lo_rate test m) ∧ Numerics.lo_grid test 0 = 0 ∧ (∀ j < Numerics.lo_steps test, 0 ≤ Numerics.lo_taylor_bound test (Numerics.lo_grid test j) (Numerics.lo_grid test (j + 1) - Numerics.lo_grid test j)) ∧ 0 ≤ Numerics.lo_tail_bound test (Numerics.lo_grid test (Numerics.lo_steps test))
  --> h6 : ∀ m < Numerics.lo_hopping_size, 0 < Numerics.lo_remainder m 0 + Numerics.lo_remainder m 2 ∧ 0 < Numerics.lo_det (Numerics.lo_remainder m 0) (Numerics.lo_remainder m 1) (Numerics.lo_remainder m 2)
  --> h7 : Numerics.lower_bound < Numerics.lo_energy
  exact DressedPauli.isLowerBound cellVolume_edge ⟨h1, h2, h3, h4, h5, h6, h7⟩

theorem main : Facts → Claim (-0.099794) :=
  fun facts => lowerBound_of_facts facts
```
